# The jellium model of sodium: bounds proved in Lean

## Problem

I want rigorous lower and upper bounds on the ground-state energy of the jellium model of sodium metal, in hartree per electron. There is one electron for each cube of side 6.448 bohr, so the Wigner–Seitz radius is 4 bohr. The electrons are nonrelativistic, have spin 1/2 and repel as 1/r, and a rigid, uniform positive background makes the system neutral. The energy includes the background's own. The n³ electrons move in all of space, and the background fills n × n × n cells, in the limit of large n.

## Result

The exact value is between -0.16357156 and -0.0536373. The bounds differ by 67% of the size of the lower one.

## The claim in Lean 4

```lean
import Mathlib

open MeasureTheory

abbrev Space := EuclideanSpace ℝ (Fin 3)

/-- `ψ` is a normalised state of `N` electrons, of which the first `up` have spin up. -/
def IsState (N up : ℕ) (ψ : (Fin N → Space) → ℝ) : Prop :=
  ContDiff ℝ (⊤ : ℕ∞) ψ ∧ HasCompactSupport ψ ∧
    (∀ i j : Fin N, i ≠ j → (i.val < up ↔ j.val < up) → ∀ x, ψ (x ∘ Equiv.swap i j) = -ψ x) ∧
    ∫ x, ψ x ^ 2 = 1

noncomputable def kinetic {N : ℕ} (ψ : (Fin N → Space) → ℝ) : ℝ :=
  1 / 2 * ∫ x, ∑ i, ∑ k, fderiv ℝ ψ x (Pi.single i (EuclideanSpace.single k 1)) ^ 2

/-- The mean energy of `ψ`, if particles at `x` have the potential energy `V x`. -/
noncomputable def energy {N : ℕ} (V ψ : (Fin N → Space) → ℝ) : ℝ :=
  kinetic ψ + ∫ x, V x * ψ x ^ 2

/-- The edges of a cell, which has one electron and a unit of uniform positive charge. -/
noncomputable def edge : Fin 3 → Space :=
  ![!₂[6.448, 0, 0], !₂[0, 6.448, 0], !₂[0, 0, 6.448]]

/-- The electric potential at `r` of the positive charge in `n` cells along each edge. -/
noncomputable def background (n : ℕ) (r : Space) : ℝ :=
  ∫ t in Set.Icc (0 : Fin 3 → ℝ) (fun _ => n), 1 / ‖r - ∑ k, t k • edge k‖

/-- The Coulomb energy of electrons at `x` and of that positive charge. -/
noncomputable def coulomb {N : ℕ} (n : ℕ) (x : Fin N → Space) : ℝ :=
  (∑ i, ∑ j ∈ Finset.Iio i, 1 / ‖x i - x j‖) - (∑ i, background n (x i)) +
    (∫ t in Set.Icc (0 : Fin 3 → ℝ) (fun _ => n), background n (∑ k, t k • edge k)) / 2

/-- At every large enough size, every state's energy per electron is at least `bound`. -/
def Claim (bound : ℝ) : Prop :=
  ∀ᶠ n : ℕ in Filter.atTop, ∀ ψ, IsState (n ^ 3) (n ^ 3 / 2) ψ →
    n ^ 3 * bound ≤ energy (coulomb n) ψ
```

## Numerical facts

These assertions were checked in ball arithmetic. The proof assumes them, as the proposition `Facts` about exact real numbers, with their definitions in the namespace `Numerics`. A body of `...` stands for an array in the certificate.

```python
bits = 64

# ---------- Jellium/System.py
# The system, and the bounds on its energy per electron. Units are bohr and hartree.
cell_volume = 268.086587392
spin_fraction = 0.5
lower_bound = -0.16357156
upper_bound = -0.0536373


# ---------- Jellium/Lower/Seas.py
# The kinetic energy per electron of the free gas, which has a Fermi sea for each spin. One sea
# holds the fraction x of the electrons. FreeGas.lean identifies this with `freeKinetic`.
def lo_sea_kinetic(x: Real) -> Real:
    return 3 / 10 * x * exp(log(6 * pi**2 * (1 / cell_volume) * x) * (2 / 3)) if 0 < x else 0

lo_free_kinetic = lo_sea_kinetic(spin_fraction) + lo_sea_kinetic(1 - spin_fraction)


# ---------- Jellium/Lower/Onsager/Check.py
# Onsager's bound: the Coulomb energy per electron is at least minus this. See Lower/Onsager.lean.
lo_coulomb = 3 / 2 * exp(log(1 / cell_volume) * (1 / 3))
assert 0 < cell_volume
assert lower_bound < show(lo_free_kinetic - lo_coulomb)


# ---------- Jellium/Upper/Cells/Amplitudes.py
# The density matrix and the cumulant of one cell, from the amplitudes of its determinants. Determinants.lean proves this right.
#
# Mode 2 a + s is orbital a with spin s, and a determinant is a set of modes. We never list the determinants. For each element of the
# two-body density matrix, a recursion chooses the modes of the other electrons, and gives up as soon as no determinant can contain them.

# The cell has this many orbitals for each spin, and `up_others` + 2 electrons.
def up_orbitals() -> Nat: ...
def up_others() -> Nat: ...

up_modes = 2 * up_orbitals()

# A determinant takes part if the weights of its modes add up to at most the budget, and if their labels multiply to 1 modulo
# `up_modulus`. The labels stand for parity and spin.
def up_weight(i: Nat) -> Nat: ...
def up_budget() -> Nat: ...
def up_label(i: Nat) -> Nat: ...
def up_modulus() -> Nat: ...

# The amplitude of a determinant is looked up by the sum of the codes of its modes. The two halves of that sum are keys for the orbitals of
# either spin. A hash table turns them into two places, whose sum is that of the amplitude. The proof needn't know any of this.
def up_code(i: Nat) -> Nat: ...
def up_bucket(key: Nat) -> Nat: ...
def up_key(slot: Nat) -> Nat: ...
def up_place(slot: Nat, spin: Nat) -> Nat: ...
def up_stored(place: Nat) -> Real: ...

def up_find(key: Nat, spin: Nat) -> Nat:
    first = up_bucket(key % 65521)
    return sum(up_place(first + t, spin) if up_key(first + t) == key else 0 for t in range(up_bucket(key % 65521 + 1) - first))

def up_amplitude(code: Nat) -> Real:
    return up_stored(up_find(code % 4294967296, 0) + up_find(code // 4294967296, 1))

# The least weight of `count` modes below `top` whose labels multiply this label to 1. It exceeds the budget if there are none.
@table(up_modes + 1, up_others() + 1, up_modulus())
def up_least(top: Nat, count: Nat, label: Nat) -> Nat:
    return 0 if count == 0 and label == 1 else up_budget() + 1 if count == 0 or top == 0 else min(
        up_least(top - 1, count, label), up_weight(top - 1) + up_least(top - 1, count - 1, label * up_label(top - 1) % up_modulus()))

# How often the sign changes on account of mode i, when p and q are removed.
def up_before(i: Nat, p: Nat, q: Nat) -> Nat:
    return (1 if i < p else 0) + (1 if i < q else 0)

# The sum over the modes that accompany p and q in one determinant, and r and s in the other. Those from `top` on have been chosen, and
# `count` are missing. The last four arguments accumulate the product of the labels, the weight, the code and the changes of sign.
def up_overlap(p: Nat, q: Nat, r: Nat, s: Nat, top: Nat, count: Nat, label: Nat, weight: Nat, code: Nat, swaps: Nat) -> Real:
    i = top - 1
    return (0 if up_budget() < weight + up_least(top, count, label)
            else (1 if swaps % 2 == 0 else -1) * up_amplitude(up_code(p) + up_code(q) + code) * up_amplitude(up_code(r) + up_code(s) + code)
            if count == 0 else 0 if top == 0
            else up_overlap(p, q, r, s, top - 1, count, label, weight, code, swaps)
            if up_budget() < weight + up_weight(i) or i == p or i == q or i == r or i == s
            else up_overlap(p, q, r, s, top - 1, count, label, weight, code, swaps)
            + up_overlap(p, q, r, s, top - 1, count - 1, label * up_label(i) % up_modulus(), weight + up_weight(i), code + up_code(i),
                         swaps + (up_before(i, p, q) + up_before(i, r, s))))

# The inner product of the state without p and q and the state without r and s.
def up_two(p: Nat, q: Nat, r: Nat, s: Nat) -> Real:
    label = up_label(p) * up_label(q) % up_modulus()
    return 0 if p == q or r == s or label != up_label(r) * up_label(s) % up_modulus() else up_overlap(
        p, q, r, s, up_modes, up_others(), label, max(up_weight(p) + up_weight(q), up_weight(r) + up_weight(s)), 0,
        (1 if q < p else 0) + (1 if s < r else 0))

# The traces of `up_two` give the norm and the density matrix, which must be the same for both spins. The amplitudes are integers, so that
# test is exact.
@table(up_modes, up_modes)
def up_one(p: Nat, r: Nat) -> Real:
    return sum(up_two(p, q, r, q) for q in range(up_modes))

up_norm = sum(up_one(p, p) for p in range(up_modes)) / ((up_others() + 1) * (up_others() + 2))

assert 0 < up_norm and all(up_one(2 * a + s, 2 * b + t) == (up_one(2 * a, 2 * b) if s == t else 0)
                           for a in range(up_orbitals()) for b in range(up_orbitals()) for s in range(2) for t in range(2))

# The density matrix of one spin, in the normalised state.
@table(up_orbitals(), up_orbitals())
def up_matrix(a: Nat, b: Nat) -> Real:
    return up_one(2 * a, 2 * b) / (up_others() + 1) / up_norm

# The mean of a† c† d b, summed over the spin of a and b and over that of c and d. By symmetry, the greatest orbital may come last.
@table(up_orbitals(), up_orbitals(), up_orbitals(), up_orbitals())
def up_pair(a: Nat, b: Nat, c: Nat, d: Nat) -> Real:
    return 0 if d < max(a, max(b, c)) else sum(up_two(2 * a + s, 2 * c + t, 2 * b + s, 2 * d + t) for s in range(2) for t in range(2))

# That mean in the normalised state, less its direct and exchange terms.
def up_cumulant(a: Nat, b: Nat, c: Nat, d: Nat) -> Real:
    last = max(max(a, b), max(c, d))
    pair = up_pair(a, b, c, d) if d == last else up_pair(b, a, d, c) if c == last else up_pair(c, d, a, b) if b == last else up_pair(d, c, b, a)
    return pair / up_norm - 4 * (up_matrix(a, b) * up_matrix(c, d)) + 2 * (up_matrix(a, d) * up_matrix(c, b))


# ---------- Jellium/Upper/Cells/Weights.py
# The weights for Coulomb integrals of step functions of the momentum. Tents.lean and Gaussians.lean prove this right.
#
# The overlap of two step functions is linear between the integers, along each axis. So it is a sum of tents, max(0, 1 - ||q| - n|).
# We replace 4 pi / q² by a sum of Gaussians, whose integrals against tents separate along the axes. Only the mesh's size matters here.

# The mesh in momentum space has `up_size` unit steps along each axis, and the origin in its middle.
def up_half() -> Nat: ...

up_size = 2 * up_half()

# The momentum in the middle of step x.
def up_centre(x: Nat) -> Real:
    return real(x) - up_half() + 0.5

# A cosine or a sine of this momentum, at point j of a grid in real space.
def up_wave(odd: Nat, j: Nat, momentum: Real) -> Real:
    angle = momentum * (pi * (j + 0.5) / up_size)
    return cos(angle) if odd == 0 else sin(angle)

# The transform from the steps to that grid. Row 2 j has the cosines of point j, and the next row its sines.
@table(2 * up_size, up_size)
def up_plane(j: Nat, x: Nat) -> Real:
    return up_wave(j % 2, j // 2, up_centre(x))

# The transform back, from point j to the integer momentum n.
@table(2, up_size, up_size)
def up_harmonic(odd: Nat, n: Nat, j: Nat) -> Real:
    return up_wave(odd, j, n) / up_size

# Up to this radius, 1 / q² is nearly the sum of s exp(-s q²) / 2 over these exponents. We bound the mean square of the relative error.
up_radius = 2 * real(up_size)
up_gaussians = 170
up_ripple = 0.00000007

@table(up_gaussians)
def up_exponent(g: Nat) -> Real:
    return exp(g / 2 - 18) / up_radius**2

# The integral of q^k exp(-s q²) from 0 to x, if k is 1 or even.
def up_primitive(k: Nat, s: Real, x: Real) -> Real:
    return (1 - exp(-s * x**2)) / (2 * s) if k == 1 else x ** (k + 1) * boys(k // 2, s * x**2)

assert 0 < up_half() and 0 < up_ripple and up_radius + sum(up_exponent(g) / 2 * (
    sum(up_exponent(h) / 2 * up_primitive(4, up_exponent(g) + up_exponent(h), up_radius) for h in range(up_gaussians))
    - 2 * up_primitive(2, up_exponent(g), up_radius)) for g in range(up_gaussians)) <= up_radius * up_ripple**2

# A bound on the integral of the absolute error of the potential, within that radius.
up_error = (4 * pi) ** 2 * up_radius * up_ripple

# The integral of |q|^k times Gaussian g, where |q| lies between i and i + 1.
@table(up_gaussians, 3, up_size)
def up_moment(g: Nat, k: Nat, i: Nat) -> Real:
    return 2 * (up_primitive(k, up_exponent(g), i + 1) - up_primitive(k, up_exponent(g), i))

# Between i and i + 1, the tent with its peak at n has this slope and intercept.
def up_slope(n: Nat, i: Nat) -> Real:
    return 1 if n == i + 1 else -1 if n == i else 0

def up_intercept(n: Nat, i: Nat) -> Real:
    return up_slope(n, i) * (real(n) - (2 * i + 1))

# The integrals of a Gaussian against one tent, and against the two neighbouring tents whose peaks add up to b.
@table(up_size, up_gaussians)
def up_single(n: Nat, g: Nat) -> Real:
    return sum(up_intercept(n, i) * up_moment(g, 0, i) + up_slope(n, i) * up_moment(g, 1, i) for i in range(up_size))

@table(2 * up_size, up_gaussians)
def up_double(b: Nat, g: Nat) -> Real:
    m = b // 2
    n = (b + 1) // 2
    return sum(up_intercept(m, i) * up_intercept(n, i) * up_moment(g, 0, i)
               + (up_intercept(m, i) * up_slope(n, i) + up_slope(m, i) * up_intercept(n, i)) * up_moment(g, 1, i)
               + up_slope(m, i) * up_slope(n, i) * up_moment(g, 2, i) for i in range(up_size))

# The potential between neighbouring tents in three dimensions. Each index is the sum of two peaks.
@table(2 * up_size, 2 * up_size, 2 * up_size)
def up_stencil(x: Nat, y: Nat, z: Nat) -> Real:
    return 2 * pi * sum(up_exponent(g) * (up_double(x, g) * up_double(y, g) * up_double(z, g)) for g in range(up_gaussians))

# Gaussian g, and the whole potential, on the grid in real space.
@table(up_size, up_gaussians)
def up_bell(j: Nat, g: Nat) -> Real:
    return sum(up_harmonic(0, n, j) * up_single(n, g) for n in range(up_size))

@table(up_size, up_size, up_size)
def up_kernel(i: Nat, j: Nat, k: Nat) -> Real:
    return 2 * pi * sum(up_exponent(g) * (up_bell(i, g) * up_bell(j, g) * up_bell(k, g)) for g in range(up_gaussians))

assert all(0 <= up_kernel(i, j, k) for i in range(up_size) for j in range(up_size) for k in range(up_size))


# ---------- Jellium/Upper/Cells/Check.py
# The energy of a body-centred cubic crystal of cells. Lattice.lean, Clouds.lean and Main.lean prove this right.
#
# It is the Hartree-Fock energy of the sum of the cells' density matrices, plus the Coulomb energy of each cell's cumulant. Momenta are in
# steps of the mesh, until the density fixes that unit at the end. The indices x, y, z run over the mesh, and a, b, c, d over the orbitals.

# The orbitals are constant on the cubes of the mesh, and even or odd along each axis.
def up_odd(a: Nat, axis: Nat) -> Nat: ...
def up_octant(a: Nat, x: Nat, y: Nat, z: Nat) -> Real: ...

# The place of step x in the octant, and the sign that it gets there.
def up_fold(x: Nat) -> Nat:
    return up_half() - 1 - x if x < up_half() else x - up_half()

def up_mirror(odd: Nat, x: Nat) -> Real:
    return -1 if x < up_half() and odd != 0 else 1

@table(up_size, up_size, up_size, up_orbitals())
def up_orbital(x: Nat, y: Nat, z: Nat, a: Nat) -> Real:
    return up_octant(a, up_fold(x), up_fold(y), up_fold(z)) * (up_mirror(up_odd(a, 0), x) * up_mirror(up_odd(a, 1), y) * up_mirror(up_odd(a, 2), z))

# The mesh is a chessboard of `up_blocks`³ blocks with the side `up_period`. The reciprocal lattice joins those of one colour, so the
# Brillouin zone has the volume of two blocks.
def up_period() -> Nat: ...
def up_blocks() -> Nat: ...

up_zone = 2 * real(up_period()) ** 3

# The overlap of two Bloch functions, whose quasimomentum is at (x, y, z) in a block of this colour. Bessel's inequality says that this
# matrix is at most 1.
def up_gram(x: Nat, y: Nat, z: Nat, colour: Nat, a: Nat, b: Nat) -> Real:
    return sum(up_orbital(x + up_period() * i, y + up_period() * j, z + up_period() * k, a)
               * up_orbital(x + up_period() * i, y + up_period() * j, z + up_period() * k, b) if (i + j + k) % 2 == colour else 0
               for i in range(up_blocks()) for j in range(up_blocks()) for k in range(up_blocks()))

assert up_size == up_period() * up_blocks() and all(
    psd(up_orbitals(), lambda a, b: (1 if a == b else 0) - up_gram(x, y, z, colour, a, b))
    for x in range(up_period()) for y in range(up_period()) for z in range(up_period()) for colour in range(2))
assert all(sum(up_orbital(x, y, z, a) ** 2 for x in range(up_size) for y in range(up_size) for z in range(up_size)) <= up_zone
           for a in range(up_orbitals()))

# The density matrix of one spin, between a cube and its shift by (u, v, w) blocks, which are counted from minus `up_blocks`.
@table(up_size, up_size, up_size, up_orbitals())
def up_dressed(x: Nat, y: Nat, z: Nat, b: Nat) -> Real:
    return sum(up_matrix(a, b) * up_orbital(x, y, z, a) for a in range(up_orbitals()))

def up_diagonal(u: Nat, v: Nat, w: Nat, x: Nat, y: Nat, z: Nat) -> Real:
    i = x + up_period() * u
    j = y + up_period() * v
    k = z + up_period() * w
    return (sum(up_dressed(x, y, z, b) * up_orbital(i - up_size, j - up_size, k - up_size, b) for b in range(up_orbitals()))
            if up_size <= min(i, min(j, k)) and max(i, max(j, k)) < 2 * up_size else 0)

def up_occupation(x: Nat, y: Nat, z: Nat) -> Real:
    return up_diagonal(up_blocks(), up_blocks(), up_blocks(), x, y, z)

# The number of electrons and their kinetic energy, in the volume (2 pi)³.
up_number = 2 * sum(up_occupation(x, y, z) for x in range(up_size) for y in range(up_size) for z in range(up_size))
up_kinetic = sum(up_occupation(x, y, z) * (up_centre(x) ** 2 + up_centre(y) ** 2 + up_centre(z) ** 2 + 1 / 4)
                 for x in range(up_size) for y in range(up_size) for z in range(up_size))

# The direct and exchange terms of one shift. Exchange is a sum of positive terms in real space, which we cut off.
def up_reach(u: Nat, v: Nat, w: Nat) -> Nat: ...

def up_fock(u: Nat, v: Nat, w: Nat) -> Real:
    reach = 2 * min(up_reach(u, v, w), up_size)
    length = up_period() ** 2 * ((real(u) - up_blocks()) ** 2 + (real(v) - up_blocks()) ** 2 + (real(w) - up_blocks()) ** 2)

    @table(up_size, up_size, up_size)
    def diagonal(x: Nat, y: Nat, z: Nat) -> Real:
        return up_diagonal(u, v, w, x, y, z)

    # The transform to real space, one axis at a time.
    @table(reach, up_size, up_size)
    def first(k: Nat, x: Nat, y: Nat) -> Real:
        return sum(up_plane(k, z) * diagonal(x, y, z) for z in range(up_size))

    @table(reach, reach, up_size)
    def second(k: Nat, j: Nat, x: Nat) -> Real:
        return sum(up_plane(j, y) * first(k, x, y) for y in range(up_size))

    charge = 2 * sum(diagonal(x, y, z) for x in range(up_size) for y in range(up_size) for z in range(up_size))
    size = sum(diagonal(x, y, z) ** 2 for x in range(up_size) for y in range(up_size) for z in range(up_size))
    exchange = sum(up_kernel(i // 2, j // 2, k // 2) * sum(up_plane(i, x) * second(k, j, x) for x in range(up_size)) ** 2
                   for i in range(reach) for j in range(reach) for k in range(reach))
    return (0 if length == 0 else 4 * pi / length) * charge**2 - 2 * (exchange - up_error * size)

# Only the shifts that keep the colour belong to the reciprocal lattice.
@table(2 * up_blocks(), 2 * up_blocks(), 2 * up_blocks())
def up_peak(u: Nat, v: Nat, w: Nat) -> Real:
    return up_fock(u, v, w) if (u + v + w + up_blocks()) % 2 == 0 else 0

up_mean_field = sum(up_peak(u, v, w) for u in range(2 * up_blocks()) for v in range(2 * up_blocks()) for w in range(2 * up_blocks()))

# The cumulant is at most a signed sum of squares of clouds. Term t of cloud m is its share times the product of a left and a right orbital.
# All these products have the cloud's parities.
def up_clouds() -> Nat: ...
def up_sign(m: Nat) -> Real: ...
def up_parity(m: Nat, axis: Nat) -> Nat: ...
def up_terms(m: Nat) -> Nat: ...
def up_left(m: Nat, t: Nat) -> Nat: ...
def up_right(m: Nat, t: Nat) -> Nat: ...
def up_share(m: Nat, t: Nat) -> Real: ...

assert all(up_odd(a, axis) < 2 for a in range(up_orbitals()) for axis in range(3))
assert all(up_left(m, t) < up_orbitals() and up_right(m, t) < up_orbitals()
           and all((up_odd(up_left(m, t), axis) + up_odd(up_right(m, t), axis)) % 2 == up_parity(m, axis) for axis in range(3))
           for m in range(up_clouds()) for t in range(up_terms(m)))

# The coefficient of the product of a and b in cloud m.
@table(up_orbitals(), up_orbitals(), up_clouds())
def up_cloud(a: Nat, b: Nat, m: Nat) -> Real:
    return sum(up_share(m, t) if up_left(m, t) == a and up_right(m, t) == b else 0 for t in range(up_terms(m)))

# In real space an odd orbital is imaginary, which gives a product this sign.
def up_twist(a: Nat, b: Nat) -> Real:
    return prod(-1 if up_odd(b, axis) < up_odd(a, axis) else 1 for axis in range(3))

# By how much the squares exceed the cumulant, as a form in the products a b and c d.
@table(up_orbitals(), up_orbitals(), up_orbitals(), up_orbitals())
def up_excess(a: Nat, b: Nat, c: Nat, d: Nat) -> Real:
    return (sum(up_sign(m) * (up_cloud(a, b, m) * up_cloud(c, d, m)) for m in range(up_clouds()))
            - up_twist(a, b) * up_twist(c, d) * up_cumulant(a, b, d, c))

# Only symmetric matrices matter, so we add a form that vanishes on them.
def up_form(a: Nat, b: Nat, c: Nat, d: Nat) -> Real:
    return (up_excess(a, b, c, d) + up_excess(b, a, c, d) + up_excess(a, b, d, c) + up_excess(b, a, d, c)
            + (1 if a == c and b == d else 0) - (1 if a == d and b == c else 0))

assert psd(up_orbitals() * up_orbitals(), lambda i, j: up_form(i // up_orbitals(), i % up_orbitals(), j // up_orbitals(), j % up_orbitals()))

# The orbitals on the grid in real space, without their powers of i. We transform one axis at a time.
@table(2, up_size, up_half())
def up_standing(odd: Nat, j: Nat, x: Nat) -> Real:
    return 2 * up_wave(odd, j, x + 0.5)

@table(up_orbitals(), up_size, up_half(), up_half())
def up_line(a: Nat, k: Nat, x: Nat, y: Nat) -> Real:
    return sum(up_standing(up_odd(a, 2), k, z) * up_octant(a, x, y, z) for z in range(up_half()))

@table(up_size, up_size, up_orbitals(), up_half())
def up_sheet(j: Nat, k: Nat, a: Nat, x: Nat) -> Real:
    return sum(up_standing(up_odd(a, 1), j, y) * up_line(a, k, x, y) for y in range(up_half()))

@table(up_size, up_size, up_size, up_orbitals())
def up_value(i: Nat, j: Nat, k: Nat, a: Nat) -> Real:
    return sum(up_standing(up_odd(a, 0), i, x) * up_sheet(j, k, a, x) for x in range(up_half()))

# Two tents overlap if their peaks m and n differ by at most 1. We number such pairs by 2 m + n.
def up_near(b: Nat) -> Nat:
    return (b + 1) // 3

def up_far(b: Nat) -> Nat:
    return b - 2 * up_near(b)

# The Coulomb integral of a cloud with itself. Back in momentum space, it is a sum of tents.
@table(up_clouds())
def up_repulsion(m: Nat) -> Real:
    # We multiply the orbitals in real space, and transform back one axis at a time. That gives the heights of the tents.
    @table(up_size, up_size, up_size)
    def cloud(i: Nat, j: Nat, k: Nat) -> Real:
        return sum(up_share(m, t) * (up_value(i, j, k, up_left(m, t)) * up_value(i, j, k, up_right(m, t))) for t in range(up_terms(m)))

    @table(up_size, up_size, up_size)
    def first(i: Nat, z: Nat, j: Nat) -> Real:
        return sum(up_harmonic(up_parity(m, 2), z, k) * cloud(i, j, k) for k in range(up_size))

    @table(up_size, up_size, up_size)
    def second(z: Nat, y: Nat, i: Nat) -> Real:
        return sum(up_harmonic(up_parity(m, 1), y, j) * first(i, z, j) for j in range(up_size))

    @table(up_size, up_size, up_size)
    def third(y: Nat, x: Nat, z: Nat) -> Real:
        return sum(up_harmonic(up_parity(m, 0), x, i) * second(z, y, i) for i in range(up_size))

    return sum(up_stencil(x - up_near(x), y - up_near(y), z - up_near(z))
               * (third(up_near(y), up_near(x), up_near(z)) * third(up_far(y), up_far(x), up_far(z)))
               for x in range(3 * up_size - 2) for y in range(3 * up_size - 2) for z in range(3 * up_size - 2))

# The energy of the cumulant, with the error of the Gaussians. No overlap of two orbitals exceeds `up_zone`.
up_correlation = (sum(up_sign(m) * up_repulsion(m) for m in range(up_clouds())) + up_error * sum(
    abs(up_cumulant(a, b, c, d)) * up_zone**2
    for a in range(up_orbitals()) for b in range(up_orbitals()) for c in range(up_orbitals()) for d in range(up_orbitals()))) / up_zone

# The step of the mesh follows from the density. We show the kinetic energy, the mean field and the correlation, per electron.
up_step = 2 * pi * exp(-log(cell_volume * up_number) / 3)
up_coupling = up_step / (2 * (2 * pi) ** 3) / up_number

assert 0 < cell_volume and 0 < up_number and show(
    show(up_step**2 / up_number * up_kinetic) + show(up_coupling * up_mean_field) + show(up_coupling * up_correlation)) < upper_bound
```

The certificate's arrays, by value or by size: up_clouds = 460; up_sign: 460; up_parity: 460 × 3; up_terms: 460; up_left: 460 × 116; up_right: 460 × 116; up_share: 460 × 116; up_orbitals = 35; up_others = 6; up_weight: 70; up_budget = 73; up_label: 70; up_modulus = 264; up_code: 70; up_bucket: 65522; up_key: 21665; up_place: 21665 × 2; up_stored: 1124091; up_half = 30; up_period = 10; up_blocks = 6; up_reach: 12 × 12 × 12; up_odd: 35 × 3; up_octant: 35 × 30 × 30 × 30.

The calls to `show` printed:

```text
[-0.1635715519876661744265488 +/- 4.23e-19]
[-0.02986967552683227621372012 +/- 1.75e-14]
[-0.1075073739713134342860647 +/- 1.75e-14]
[0.08373971300555403839333858 +/- 2.46e-18]
[-0.05363733649259167210644620 +/- 3.50e-14]
```

## Proof

Comments that start with `-->` or `/->` are Lean's own output: what is new in the first goal and its hypotheses before the next tactic, apart from very long entries. In them, … is a subterm that hasn't changed since that goal or hypothesis was last shown.

```lean
-- Left out here: 363 repetitive declarations (volume_real_ball_space, integral_comp_norm_space, integral_ball_comp_norm, …, isLowerBound_onsager).
section Jellium.Upper.Cells.Product
open Finset Jellium.Fock TensorProduct
open scoped Shortcuts ComplexInnerProductSpace ComplexConjugate ComplexOrder Matrix
noncomputable section
namespace Jellium.Cells

/-- A vector of Fock space has an amplitude for each set of occupied modes. -/
abbrev FockSpace (ι : Type) := EuclideanSpace ℂ (Finset ι)

/-- Any state of a definite number of electrons. Spare modes can purify a mixed state. -/
structure Cell (ι : Type) [Fintype ι] where
  /-- The amplitudes of its determinants. -/
  state : FockSpace ι
  /-- The number of its electrons. -/
  count : ℕ
  norm : ‖state‖ = 1
  card s : state s ≠ 0 → #s = count

variable {ι κ E : Type} [Fintype ι] [LinearOrder ι] [NormedAddCommGroup E] [InnerProductSpace ℂ E]

/-- The determinant that fills the modes in `s`. -/
def Cell.filled (s : Finset ι) : Cell ι := ⟨.single s 1, #s, by simp, by simp⟩

/-- What remains of a cell when the field with the coefficients `f` removes an electron. -/
def Cell.remove (C : Cell ι) (f : ι → ℂ) : FockSpace ι := field annihilator f C.state

/-- The *cumulant* of the state `ψ`, for the fields with the coefficients `f` and `g`. It is the
density of pairs, less its direct and exchange terms. -/
def connected [Fintype κ] (c : κ → E →L[ℂ] E) (ψ : E) (f g : κ → ℂ) : ℝ :=
  ‖field c g (field c f ψ)‖ ^ 2 - ‖field c f ψ‖ ^ 2 * ‖field c g ψ‖ ^ 2 +
    ‖⟪field c f ψ, field c g ψ⟫‖ ^ 2

theorem norm_sq_eq_inner (ψ : E) : (‖ψ‖ : ℂ) ^ 2 = ⟪ψ, ψ⟫ := by simp

/-- A vector has `N` electrons exactly if each of its determinants does. -/
theorem hasTotal_annihilator {N : ℝ} {χ : FockSpace ι} :
    HasTotal annihilator 1 N χ ↔ ∀ s, χ s ≠ 0 → #s = N := by
  have sq (i : ι) (s) : stringSign i s * stringSign i s = 1 :=
    prod_mul_distrib.symm.trans (prod_eq_one fun j _ => by split_ifs <;> simp)
  simp +contextual [HasTotal, PiLp.ext_iff, star_annihilator_apply, annihilator_apply, ← mul_assoc,
    sq, or_iff_not_imp_right, ← Complex.ofReal_inj]

theorem Cell.hasTotal (C : Cell ι) : HasTotal annihilator 1 C.count C.state :=
  hasTotal_annihilator.2 fun s h => congrArg _ (C.card s h)

/-! ### Adding one cell -/

/-- Changes the sign of the states with an odd number of electrons. -/
def parity : FockSpace ι →L[ℂ] FockSpace ι :=
  Matrix.toEuclideanCLM (𝕜 := ℂ) (.diagonal fun s => (-1) ^ #s)

theorem parity_apply (χ : FockSpace ι) (s) : parity χ s = (-1) ^ #s * χ s :=
  Matrix.mulVec_diagonal ..

@[simp] theorem parity_parity (χ : FockSpace ι) : parity (parity χ) = χ := by
  ext; /-> i✝ : Finset ι  ⊢ (parity (parity χ)).ofLp i✝ = χ.ofLp i✝ -/ simp [parity_apply, ← mul_assoc, ← mul_pow]

theorem inner_parity (χ ξ : FockSpace ι) : ⟪parity χ, ξ⟫ = ⟪χ, parity ξ⟫ := by
  simp [PiLp.inner_apply, parity_apply, mul_assoc, mul_left_comm]

theorem field_parity (f : ι → ℂ) (χ) :
    field annihilator f (parity χ) = -parity (field annihilator f χ) := by
  have (i : ι) : annihilator i (parity χ) = -parity (annihilator i χ) := by
    ext s
    --> s : Finset ι  ⊢ ((annihilator i) (parity χ)).ofLp s = (-parity ((annihilator i) χ)).ofLp s
    by_cases h : i ∈ s <;> simp [parity_apply, annihilator_apply, h, pow_succ, mul_left_comm]
  simp [field_apply, this]

theorem star_field_parity (f : ι → ℂ) (χ) :
    star (field annihilator f) (parity χ) = -parity (star (field annihilator f) χ) :=
  ext_inner_right ℂ fun _ => by simp [inner_star_apply, inner_parity, field_parity]

/-- Vectors with different numbers of electrons are orthogonal. -/
private theorem apart {N M} {χ ξ : FockSpace ι} (h : HasTotal annihilator 1 N χ)
    (h' : HasTotal annihilator 1 M ξ) (ne : N ≠ M) :
    ⟪χ, ξ⟫ = 0 ∧ ⟪ξ, χ⟫ = 0 ∧ ⟪χ, parity ξ⟫ = 0 ∧ ⟪ξ, parity χ⟫ = 0 := by
  rw [hasTotal_annihilator] at h h'
  --> h : ∀ (s : Finset ι), χ.ofLp s ≠ 0 → ↑(#s) = N;  h' : ∀ (s : Finset ι), ξ.ofLp s ≠ 0 → ↑(#s) = M
  have : ∀ s, χ s = 0 ∨ ξ s = 0 := by grind
  simp only [PiLp.inner_apply, parity_apply]
  --> ⊢ ∑ i, ⟪χ.ofLp i, ξ.ofLp i⟫ = 0 ∧ ∑ i, ⟪ξ.ofLp i, χ.ofLp i⟫ = 0 ∧ ∑ x, ⟪χ.ofLp x, (-1) ^ #x * ξ.ofLp x⟫ = 0 ∧ ∑ x, ⟪ξ.ofLp x, (-1) ^ #x * χ.ofLp x⟫ = 0
  refine ⟨?_, ?_, ?_, ?_⟩ <;> exact sum_eq_zero fun s _ => by obtain e | e := this s <;> simp [e]

variable (c : κ → E →L[ℂ] E) (A : Matrix κ ι ℂ)

/-- The sum of `c k` and a field of a new cell. The parity makes the two terms anticommute. -/
def adjoin (k : κ) : E ⊗[ℂ] FockSpace ι →L[ℂ] E ⊗[ℂ] FockSpace ι :=
  mapL (c k) parity + mapL 1 (field annihilator (A k))

theorem adjoin_tmul (k ψ χ) :
    adjoin c A k (ψ ⊗ₜ χ) = c k ψ ⊗ₜ parity χ + ψ ⊗ₜ field annihilator (A k) χ := rfl

section Moments

variable [Fintype κ] (C : Cell ι) (ψ : E) (f g : κ → ℂ)

theorem field_adjoin (χ) :
    field (adjoin c A) f (ψ ⊗ₜ χ) =
      field c f ψ ⊗ₜ parity χ + ψ ⊗ₜ field annihilator (f ᵥ* A) χ := by
  simp [field_apply _ f, adjoin_tmul, Matrix.vecMul_eq_sum, sum_add_distrib, sum_tmul, tmul_sum,
    smul_tmul']

/-- The density matrix and the density of pairs, after a cell is added. The three terms of the
latter take no, one and two electrons from the new cell. -/
theorem moments_adjoin :
    ⟪field (adjoin c A) f (ψ ⊗ₜ C.state), field (adjoin c A) g (ψ ⊗ₜ C.state)⟫ =
      ⟪field c f ψ, field c g ψ⟫ + ‖ψ‖ ^ 2 * ⟪C.remove (f ᵥ* A), C.remove (g ᵥ* A)⟫ ∧
    ‖field (adjoin c A) g (field (adjoin c A) f (ψ ⊗ₜ C.state))‖ ^ 2 =
      ‖field c g (field c f ψ)‖ ^ 2 +
        ‖field c f ψ ⊗ₜ[ℂ] C.remove (g ᵥ* A) - field c g ψ ⊗ₜ[ℂ] C.remove (f ᵥ* A)‖ ^ 2 +
        ‖ψ‖ ^ 2 * ‖field annihilator (g ᵥ* A) (C.remove (f ᵥ* A))‖ ^ 2 := by
  -- The cross terms leave that cell with different numbers of electrons, so they vanish.
  have hc := isCAR_annihilator (ι := ι)
  --> hc : IsCAR annihilator
  have n₁ (f : ι → ℂ) := hc.hasTotal_field C.hasTotal (f := f) (b := 1) fun _ _ => rfl
  --> n₁ : ∀ (f : ι → ℂ), HasTotal annihilator 1 (↑C.count - 1) (((field annihilator) f) C.state)
  have n₂ (f g : ι → ℂ) := hc.hasTotal_field (n₁ f) (f := g) (b := 1) fun _ _ => rfl
  --> n₂ : ∀ (f g : ι → ℂ), HasTotal annihilator 1 (↑C.count - 1 - 1) (((field annihilator) g) (((field annihilator) f) C.state))
  have h₁ (f) := apart C.hasTotal (n₁ f) (by linarith)
  --> h₁ : ∀ (f : ι → ℂ), ⟪C.state, ((field annihilator) f) C.state⟫ = 0 ∧ ⟪((field annihilator) f) C.state, C.state⟫ = 0 ∧ ⟪C.state, parity (((field annihilator) f) C.state)⟫ = 0 ∧ ⟪((field annihilator) f) C.state, parity C.state⟫ = 0
  have h₂ (f g) := apart C.hasTotal (n₂ f g) (by linarith)
  --> h₂ : ∀ (f g : ι → ℂ), ⟪C.state, ((field annihilator) g) (((field annihilator) f) C.state)⟫ = 0 ∧ ⟪((field annihilator) g) (((field annihilator) f) C.state), C.state⟫ = 0 ∧ ⟪C.state, parity (((field annihilator) g) (((field annihilator) f) C.state))⟫ = 0 ∧ ⟪((field annihilator) g) (((field annihilator) f) C.state), parity C.state⟫ = 0
  have h₃ (f g h) := apart (n₁ h) (n₂ f g) (by linarith)
  have one : ⟪C.state, C.state⟫ = 1 := by simp [C.norm]
  rw [← Complex.ofReal_inj]
  --> ⊢ … ∧ ↑(… ^ 2) = ↑(… + …)
  push_cast
  --> ⊢ … ∧ ↑… ^ 2 = ↑‖((field c) g) (((field c) f) ψ)‖ ^ 2 + ↑… ^ 2 + ↑‖ψ‖ ^ 2 * ↑… ^ 2
  simp only [norm_sq_eq_inner, field_adjoin, map_add, field_parity, inner_add_left, inner_add_right,
    inner_sub_left, inner_sub_right, inner_tmul, inner_neg_left, inner_neg_right, inner_parity,
    parity_parity, h₁, h₂, h₃, one, Cell.remove]
  constructor <;> ring

theorem norm_field_adjoin :
    ‖field (adjoin c A) f (ψ ⊗ₜ C.state)‖ ^ 2 =
      ‖field c f ψ‖ ^ 2 + ‖ψ‖ ^ 2 * ‖C.remove (f ᵥ* A)‖ ^ 2 :=
  Complex.ofReal_injective (by push_cast [norm_sq_eq_inner, moments_adjoin]; /-> ⊢ ⟪((field c) f) ψ, ((field c) f) ψ⟫ + ⟪ψ, ψ⟫ * ⟪C.remove (f ᵥ* A), C.remove (f ᵥ* A)⟫ = ⟪((field c) f) ψ, ((field c) f) ψ⟫ + ⟪ψ, ψ⟫ * ⟪C.remove (f ᵥ* A), C.remove (f ᵥ* A)⟫ -/ rfl)

/-- The cumulants of independent systems add. -/
theorem connected_adjoin (h : ‖ψ‖ = 1) :
    connected (adjoin c A) (ψ ⊗ₜ C.state) f g =
      connected c ψ f g + connected annihilator C.state (f ᵥ* A) (g ᵥ* A) := by
  simp only [connected, moments_adjoin, norm_field_adjoin, h, norm_sub_sq (𝕜 := ℂ), norm_tmul,
    inner_tmul, Complex.sq_norm, Complex.ofReal_one, one_pow, one_mul, Complex.normSq_add,
    inner_conj_symm, RCLike.re_to_complex]
  simp only [Cell.remove]
  ring

end Moments

/-! ### The anticommutation relations -/
variable [FiniteDimensional ℂ E]

scoped instance (priority := low) : CompleteSpace E := FiniteDimensional.complete ℂ E

/-- The anticommutation relations for modes with the overlaps `K`. -/
structure Anticommute (K : Matrix κ κ ℂ) : Prop where
  anticomm i j ψ : c i (c j ψ) = -c j (c i ψ)
  anticomm_star i j ψ : star (c i) (c j ψ) = K j i • ψ - c j (star (c i) ψ)

/-- The fields whose coefficients are the rows of `A` anticommute to their Gram matrix. -/
theorem anticommute_field : Anticommute (fun k => field annihilator (A k)) (A * Aᴴ) := by
  have hc := isCAR_annihilator (ι := ι)
  --> hc : IsCAR annihilator
  constructor <;> intro i j χ
  --> i j : κ;  χ : EuclideanSpace ℂ (Finset ι)
  --> ⊢ ((field annihilator) (A i)) (((field annihilator) (A j)) χ) = -((field annihilator) (A j)) (((field annihilator) (A i)) χ)
  · simpa [add_mul, mul_add, hc.field_mul_self, eq_neg_iff_add_eq_zero] using
      congr($(hc.field_mul_self (A j + A i)) χ)
  --> i j : κ;  χ : EuclideanSpace ℂ (Finset ι)
  --> ⊢ (star ((field annihilator) (A i))) (((field annihilator) (A j)) χ) = (A * Aᴴ) j i • χ - ((field annihilator) (A j)) ((star ((field annihilator) (A i))) χ)
  · simp [field, Fintype.linearCombination_apply, hc.anticomm_star, smul_sub, Matrix.mul_apply,
      sum_smul, smul_sum, smul_smul]
    --> ⊢ ∑ x, ∑ x_1, (A j x * (starRingEnd ℂ) (A i x_1)) • (annihilator x) ((star (annihilator x_1)) χ) = ∑ x, ∑ x_1, ((starRingEnd ℂ) (A i x) * A j x_1) • (annihilator x_1) ((star (annihilator x)) χ)
    exact sum_comm.trans (by simp only [mul_comm])

theorem star_adjoin_tmul (k ψ χ) :
    star (adjoin c A k) (ψ ⊗ₜ χ) =
      star (c k) ψ ⊗ₜ parity χ + ψ ⊗ₜ star (field annihilator (A k)) χ :=
  TensorProduct.ext_iff_inner_right.2 fun _ _ => by
    --> ⊢ ⟪(star (adjoin c A k)) (ψ ⊗ₜ[ℂ] χ), x✝¹ ⊗ₜ[ℂ] x✝⟫ = ⟪(star (c k)) ψ ⊗ₜ[ℂ] parity χ + ψ ⊗ₜ[ℂ] (star ((field annihilator) (A k))) χ, x✝¹ ⊗ₜ[ℂ] x✝⟫
    simp [inner_star_apply, adjoin_tmul, inner_parity]

variable {c}

theorem Anticommute.isCAR [DecidableEq κ] (h : Anticommute c 1) : IsCAR c :=
  ⟨h.anticomm, fun i j ψ => by simp [h.anticomm_star, Matrix.one_apply, eq_comm]⟩

/-- The anticommutators of independent systems add. -/
theorem Anticommute.adjoin {K} (h : Anticommute c K) : Anticommute (adjoin c A) (K + A * Aᴴ) := by
  have new := anticommute_field A
  --> new : Anticommute (fun k => (field annihilator) (A k)) (A * Aᴴ)
  constructor <;> intro i j ψ <;> induction ψ with
  | tmul ψ χ =>
    simp only [adjoin_tmul, star_adjoin_tmul, map_add, parity_parity, field_parity,
      star_field_parity, h.anticomm i j, h.anticomm_star, new.anticomm i j, new.anticomm_star,
      neg_tmul, tmul_neg, sub_tmul, tmul_sub, ← smul_tmul', tmul_smul, Matrix.add_apply]
    module
  | add _ _ h₁ h₂ => simp only [map_add, h₁, h₂]; module

variable [Fintype κ] [DecidableEq κ] {X : Type} (U : Finset X) {A : X → Matrix κ ι ℂ}
  (bessel : ∀ z : X → ι → ℂ, ∑ k, ‖∑ x ∈ U, A x k ⬝ᵥ z x‖ ^ 2 ≤ ∑ x ∈ U, ∑ i, ‖z x i‖ ^ 2)
include bessel

omit [LinearOrder ι] in
/-- Bessel's inequality as one between matrices. It holds since the adjoint of a contraction is a
contraction. -/
theorem posSemidef_of_bessel : (1 - ∑ x ∈ U, A x * (A x)ᴴ).PosSemidef := by
  set S := ∑ x ∈ U, A x * (A x)ᴴ
  --> ⊢ (1 - S).PosSemidef
  have self : Sᴴ = S := by simp [S, Matrix.conjTranspose_sum]
  have square {α} [Fintype α] (B : Matrix κ α ℂ) (f) :
      star f ⬝ᵥ (B * Bᴴ) *ᵥ f = (∑ i, ‖(Bᴴ *ᵥ f) i‖ ^ 2 : ℝ) := by
    rw [← Matrix.mulVec_mulVec, Matrix.dotProduct_mulVec, ← star_star (_ ᵥ* B), Matrix.star_vecMul]
    --> ⊢ star (Bᴴ *ᵥ star (star f)) ⬝ᵥ Bᴴ *ᵥ f = ↑(∑ i, ‖(Bᴴ *ᵥ f) i‖ ^ 2)
    simp [dotProduct, Complex.conj_mul']
  -- The hypothesis gives `S ^ 2 ≤ S`, and `1 - S = (S - S ^ 2) + (1 - S) ^ 2`.
  have : (S - S * Sᴴ).PosSemidef := by
    refine .of_dotProduct_mulVec_nonneg (by simp [Matrix.IsHermitian, self]) fun f => ?_
    --> f : κ → ℂ  ⊢ 0 ≤ star f ⬝ᵥ (S - S * Sᴴ) *ᵥ f
    rw [Matrix.sub_mulVec, dotProduct_sub, square, self, sub_nonneg]
    --> square : ∀ {α : Type} [inst : Fintype α] (B : Matrix κ α ℂ) (f : κ → ℂ), …
    --> ⊢ ↑(∑ i, ‖(S *ᵥ f) i‖ ^ 2) ≤ star f ⬝ᵥ S *ᵥ f
    simp only [S, Matrix.sum_mulVec, dotProduct_sum, square, Finset.sum_apply]
    --> ⊢ ↑(∑ x, ‖∑ c ∈ U, ((A c * (A c)ᴴ) *ᵥ f) x‖ ^ 2) ≤ ∑ x ∈ U, ↑(∑ i, ‖((A x)ᴴ *ᵥ f) i‖ ^ 2)
    simp only [← Matrix.mulVec_mulVec, ← Complex.ofReal_sum, Complex.real_le_real]
    --> ⊢ ∑ x, ‖∑ x_1 ∈ U, (A x_1 *ᵥ (A x_1)ᴴ *ᵥ f) x‖ ^ 2 ≤ ∑ i ∈ U, ∑ i_1, ‖((A i)ᴴ *ᵥ f) i_1‖ ^ 2
    exact bessel fun x => (A x)ᴴ *ᵥ f
  convert this.add (Matrix.posSemidef_self_mul_conjTranspose (1 - S)) using 1
  --> ⊢ 1 - S = S - S * Sᴴ + (1 - S) * (1 - S)ᴴ
  simp [self, mul_sub, sub_mul]

/-- **Cells can be superposed.** Let the columns of `A x` be the orbitals of cell `x`. If together
they satisfy Bessel's inequality, then some state has the sum of the cells' density matrices and the
sum of their cumulants. -/
theorem exists_product (C : X → Cell ι) :
    ∃ (E : Type) (_ : NormedAddCommGroup E)
        (_ : InnerProductSpace ℂ E) (_ : FiniteDimensional ℂ E) (c : κ → E →L[ℂ] E) (ψ : E),
      Anticommute c 1 ∧ ‖ψ‖ = 1 ∧ ∀ f g,
        ⟪field c f ψ, field c g ψ⟫ = ∑ x ∈ U, ⟪(C x).remove (f ᵥ* A x), (C x).remove (g ᵥ* A x)⟫ ∧
        connected c ψ f g = ∑ x ∈ U, connected annihilator (C x).state (f ᵥ* A x) (g ᵥ* A x) := by
  -- Start from an empty system with the missing anticommutator, and add the cells one by one.
  obtain ⟨m, B, hB⟩ := Matrix.posSemidef_iff_eq_sum_vecMulVec.1 (posSemidef_of_bessel U bessel)
  --> m : ℕ;  B : Fin m → κ → ℂ;  hB : 1 - ∑ x ∈ U, A x * (A x)ᴴ = ∑ i, Matrix.vecMulVec (B i) (star (B i))
  rw [eq_add_of_sub_eq hB]
  --> ⊢ ∃ E x x_1, ∃ (x_2 : FiniteDimensional ℂ E), ∃ c ψ, Anticommute c (∑ i, Matrix.vecMulVec (B i) (star (B i)) + ∑ x ∈ U, A x * (A x)ᴴ) ∧ …
  clear hB bessel
  induction U using Finset.cons_induction with
  | empty =>
    --> ⊢ ∃ E x x_1, ∃ (x_2 : FiniteDimensional ℂ E), ∃ c ψ, Anticommute c (… + ∑ x ∈ ∅, A x * (A x)ᴴ) ∧ ‖ψ‖ = 1 ∧ ∀ (f g : κ → ℂ), ⟪((field c) f) ψ, ((field c) g) ψ⟫ = ∑ x ∈ ∅, … ∧ connected c ψ f g = ∑ x ∈ ∅, …
    refine ⟨FockSpace (Fin m), inferInstance, inferInstance, inferInstance,
      fun k => field annihilator (B · k), .single ∅ 1, ?_, by simp, ?_⟩
    --> ⊢ Anticommute (fun k => (field annihilator) fun x => B x k) …
    · convert! anticommute_field (Matrix.of B)ᵀ
      --> ⊢ ∑ i, Matrix.vecMulVec (B i) (star (B i)) + ∑ x ∈ ∅, A x * (A x)ᴴ = (Matrix.of B)ᵀ * (Matrix.of B)ᵀᴴ
      ext
      --> i✝ j✝ : κ  ⊢ (… + ∑ x ∈ ∅, A x * (A x)ᴴ) i✝ j✝ = ((Matrix.of B)ᵀ * (Matrix.of B)ᵀᴴ) i✝ j✝
      simp [Matrix.mul_apply, Matrix.sum_apply, Matrix.vecMulVec_apply]
    --> ⊢ ∀ (f g : κ → ℂ), ⟪((field fun k => (field annihilator) fun x => B x k) f) (EuclideanSpace.single ∅ 1), ((field fun k => (field annihilator) fun x => B x k) g) (EuclideanSpace.single ∅ 1)⟫ = … ∧ connected (fun k => (field annihilator) fun x => B x k) (EuclideanSpace.single ∅ 1) f g = …
    · have (i : Fin m) : annihilator i (.single ∅ 1) = 0 := by ext; /-> i✝ : Finset (Fin m)  ⊢ ((annihilator i) (EuclideanSpace.single ∅ 1)).ofLp i✝ = WithLp.ofLp 0 i✝ -/ simp [annihilator_apply]
      simp [connected, field_apply, this]
  | cons x U hx ih =>
    --> x : X;  hx : x ∉ U
    --> ih : ∃ E x x_1, ∃ (x_2 : FiniteDimensional ℂ E), ∃ c ψ, Anticommute c (∑ i, Matrix.vecMulVec (B i) (star (B i)) + ∑ x ∈ U, A x * (A x)ᴴ) ∧ ‖ψ‖ = 1 ∧ ∀ (f g : κ → ℂ), ⟪((field c) f) ψ, ((field c) g) ψ⟫ = ∑ x ∈ U, ⟪(C x).remove (f ᵥ* A x), (C x).remove (g ᵥ* A x)⟫ ∧ connected c ψ f g = ∑ x ∈ U, connected annihilator (C x).state (f ᵥ* A x) (g ᵥ* A x)
    --> ⊢ ∃ E x_1 x_2, ∃ (x_3 : FiniteDimensional ℂ E), ∃ c ψ, Anticommute c (… + ∑ x ∈ cons x U hx, A x * (A x)ᴴ) ∧ ‖ψ‖ = 1 ∧ ∀ (f g : κ → ℂ), ⟪((field c) f) ψ, ((field c) g) ψ⟫ = ∑ x ∈ cons x U hx, … ∧ connected c ψ f g = ∑ x ∈ cons x U hx, …
    obtain ⟨E, _, _, _, c, ψ, hc, hψ, h⟩ := ih
    --> E : Type;  w✝² : NormedAddCommGroup E;  w✝¹ : InnerProductSpace ℂ E;  w✝ : FiniteDimensional ℂ E
    --> c : κ → E →L[ℂ] E;  ψ : E
    --> hc : Anticommute c (∑ i, Matrix.vecMulVec (B i) (star (B i)) + ∑ x ∈ U, A x * (A x)ᴴ);  hψ : ‖ψ‖ = 1
    --> h : ∀ (f g : κ → ℂ), ⟪((field c) f) ψ, ((field c) g) ψ⟫ = ∑ x ∈ U, ⟪(C x).remove (f ᵥ* A x), (C x).remove (g ᵥ* A x)⟫ ∧ connected c ψ f g = ∑ x ∈ U, connected annihilator (C x).state (f ᵥ* A x) (g ᵥ* A x)
    refine ⟨_, inferInstance, inferInstance, inferInstance, adjoin c (A x), ψ ⊗ₜ (C x).state, ?_,
      by simp [hψ, (C x).norm], by simp [moments_adjoin, connected_adjoin, h, hψ, add_comm]⟩
    --> ⊢ Anticommute (adjoin c (A x)) (∑ i, Matrix.vecMulVec (B i) (star (B i)) + ∑ x ∈ cons x U hx, A x * (A x)ᴴ)
    rw [sum_cons, ← add_assoc, add_right_comm]
    --> ⊢ Anticommute (adjoin c (A x)) (∑ i, Matrix.vecMulVec (B i) (star (B i)) + ∑ x ∈ U, A x * (A x)ᴴ + A x * (A x)ᴴ)
    exact hc.adjoin _

end Jellium.Cells

end

end Jellium.Upper.Cells.Product

section Jellium.Upper.Cells.Charges

/-!
# Coulomb integrals in momentum space

A *charge* is any bounded integrable function. Two of them always have a finite Coulomb energy. If a
density of pairs is a finite sum of products of charges, then its energy is an integral over their
Fourier transforms:

    ∫∫ conj (f r') * g r / ‖r - r'‖ = ∫ q, 4 π / ‖q‖ ^ 2 * conj (hat f q) * hat g q / (2 π) ^ 3.

To prove that, we fix the separation of the two points. What remains is the *overlap* of `f` with a
translate of `g`, whose Fourier transform is a product.

## Main statements

* `repulsion_eq`: that formula.
* `IsCharge.repulsion_net`: the energies of the background complete a square.
-/

open MeasureTheory Finset Jellium.Math
open scoped Shortcuts ComplexConjugate Real Topology ContDiff

noncomputable section

namespace Jellium.Cells

/-- A bounded integrable function. -/
structure IsCharge {E : Type} [NormedAddCommGroup E] (f : Space → E) : Prop where
  integrable : Integrable f
  bounded : ∃ C, ∀ r, ‖f r‖ ≤ C

/-- The overlap of `f` with a translate of `g`. -/
def overlap (f g : Space → ℂ) (q : Space) : ℂ := ∫ p, conj (f p) * g (p + q)

/-- Twice the Coulomb energy of a density of pairs. -/
def repulsion (P : Space → Space → ℝ) : ℝ := ∫ p : Space × Space, P p.1 p.2 / ‖p.1 - p.2‖

/-- The Coulomb energy of the density of pairs `P` converges. -/
abbrev Repels (P : Space → Space → ℝ) : Prop :=
  Integrable fun p : Space × Space => P p.1 p.2 / ‖p.1 - p.2‖

variable {ι E : Type} [NormedAddCommGroup E] {f g : Space → ℂ} {P : Space → Space → ℝ}

/-! ### Preliminaries -/

/-- An inequality for all positive `ε` passes to the limit. -/
theorem le_of_forall_pos {F : ℝ → ℝ} {a : ℝ} (h : ∀ ε > 0, a ≤ F ε)
    (hF : ContinuousAt F 0 := by fun_prop) : a ≤ F 0 :=
  ge_of_tendsto (x := 𝓝[>] 0) hF.continuousWithinAt (eventually_nhdsWithin_of_forall h)

/-- A nonnegative function can be integrated in either order. -/
theorem tonelli {F : Space → Space → ℝ} {f : Space → ℝ} {a : ℝ}
    (hF : Measurable fun p : Space × Space => F p.1 p.2) (nonneg : ∀ x y, 0 ≤ F x y)
    (inner : ∀ x, HasIntegral (F x) (f x)) (outer : HasIntegral f a) :
    HasIntegral (fun y => ∫ x, F x y) a := by
  have h := (integrable_prod_iff hF.aestronglyMeasurable).2 ⟨.of_forall (inner · |>.1), by
    --> ⊢ Integrable (fun x => ∫ (y : Space), ‖F (x, y).1 (x, y).2‖ ∂volume) ?m.39
    simpa only [Real.norm_of_nonneg (nonneg ..), (inner _).eq] using outer.1⟩
  --> h : Integrable (fun p => F p.1 p.2) (volume.prod volume)
  exact ⟨h.integral_prod_right, by simp only [← integral_integral_swap h, (inner _).eq, outer.eq]⟩

theorem integral_pair_add (F : Space × Space → ℝ) (R : Space) :
    ∫ p, F p = ∫ p : Space × Space, F (p.1 + R, p.2 + R) :=
  (integral_add_right_eq_self (μ := .prod volume volume) F (R, R)).symm

theorem isSchwartz_of_compact {f : Space → ℂ} (h : ContDiff ℝ ∞ f) (hs : HasCompactSupport f) :
    IsSchwartz f := ⟨hs.toSchwartzMap h, rfl⟩

theorem _root_.Jellium.Math.IsSchwartz.differentiable {f} (h : IsSchwartz f) : Differentiable ℝ f :=
  h.temperate.1.differentiable (by simp)

theorem _root_.Jellium.Math.IsSchwartz.integrable_sq {f} (h : IsSchwartz f) :
    Integrable (‖f ·‖ ^ 2) := (h.memLp 2).norm.integrable_sq

theorem _root_.Jellium.Math.IsSchwartz.isCharge (h : IsSchwartz f) : IsCharge f :=
  ⟨h.integrable, h.bounded⟩

theorem IsCharge.of_ofReal {f : Space → ℝ} (h : IsCharge fun r => (f r : ℂ)) : IsCharge f :=
  ⟨h.1.re, by simpa using h.2⟩

theorem IsCharge.ofReal {f : Space → ℝ} (h : IsCharge f) : IsCharge fun r => (f r : ℂ) :=
  ⟨h.1.ofReal, by simpa using h.2⟩

theorem IsCharge.sub {f g : Space → E} (hf : IsCharge f) (hg : IsCharge g) :
    IsCharge fun r => f r - g r :=
  ⟨hf.1.sub hg.1, _, fun r => norm_sub_le_of_le (hf.2.choose_spec r) (hg.2.choose_spec r)⟩

theorem IsCharge.sum (s : Finset ι) {f : ι → Space → E} (h : ∀ i, IsCharge (f i)) :
    IsCharge fun r => ∑ i ∈ s, f i r :=
  ⟨integrable_finsetSum s fun i _ => (h i).1, _,
    fun r => norm_sum_le_of_le s fun i _ => (h i).2.choose_spec r⟩

theorem IsCharge.repels {f g : Space → ℝ} (hf : IsCharge f) (hg : IsCharge g) :
    Repels (f · * g ·) := by
  obtain ⟨v, hv, -, le⟩ := exists_integrable_one_div_norm_le
  --> v : Space → ℝ;  hv : Integrable v volume;  le : ∀ (x : Space), 1 / ‖x‖ ≤ v x + 1
  have near := (hg.1.convolution_integrand (.mul ℝ ℝ) hv).bdd_mul hf.1.1.comp_fst
    (.of_forall fun p => hf.2.choose_spec p.1)
  --> near : Integrable (fun x => f x.1 * ((ContinuousLinearMap.mul ℝ ℝ) (g x.2)) (v (x.1 - x.2))) (volume.prod volume)
  have far := hf.1.mul_prod hg.1
  --> far : Integrable (fun z => f z.1 * g z.2) (volume.prod volume)
  refine (near.norm.add far.norm).mono' (far.1.mul (by fun_prop)) (.of_forall fun p => ?_)
  --> p : Space × Space
  --> ⊢ ‖(fun x1 x2 => f x1 * g x2) p.1 p.2 / ‖p.1 - p.2‖‖ ≤ ((fun a => ‖f a.1 * ((ContinuousLinearMap.mul ℝ ℝ) (g a.2)) (v (a.1 - a.2))‖) + fun a => ‖f a.1 * g a.2‖) p
  simp only [norm_div, norm_mul, norm_norm, Pi.add_apply, ContinuousLinearMap.mul_apply']
  --> ⊢ ‖f p.1‖ * ‖g p.2‖ / ‖p.1 - p.2‖ ≤ ‖f p.1‖ * (‖g p.2‖ * ‖v (p.1 - p.2)‖) + ‖f p.1‖ * ‖g p.2‖
  linear_combination ‖f p.1‖ * ‖g p.2‖ * (le (p.1 - p.2) + Real.le_norm_self (v (p.1 - p.2)))

theorem Repels.hasIntegral (h : Repels P) :
    HasIntegral (fun p : Space × Space => P p.1 p.2 / ‖p.1 - p.2‖) (repulsion P) := ⟨h, rfl⟩

/-- The repulsion as an integral over the separation. -/
theorem Repels.separations (h : Repels P) :
    HasIntegral (fun s => (∫ r, P (r + s) r) / ‖s‖) (repulsion P) := by
  simpa [integral_div, add_comm] using
    (h.hasIntegral.map (measurePreserving_add_prod (volume : Measure Space) volume)).fubini

/-! ### Overlaps and Fourier transforms -/

theorem hat_zero (f : Space → ℂ) : hat f 0 = ∫ r, f r := by simp [hat, fourierWave]

theorem integrable_conj (hf : Integrable f) : Integrable fun p => conj (f p) :=
  Complex.conjCLE.integrable_comp_iff.2 hf

theorem IsCharge.integrable_overlap (hf : IsCharge f) (hg : IsCharge g) (q) :
    Integrable fun p => conj (f p) * g (p + q) :=
  (integrable_conj hf.1).mul_bdd (hg.1.comp_add_right q).1 (.of_forall fun _ => hg.2.choose_spec _)

/-- The theorem of Wiener and Khinchin. -/
theorem IsCharge.overlap (hf : IsCharge f) (hg : IsCharge g) :
    IsCharge (overlap f g) ∧ ∀ k, hat (overlap f g) k = conj (hat f k) * hat g k := by
  have h : Integrable (fun p : Space × Space => conj (f p.2) * g (p.2 + p.1))
      (.prod volume volume) :=
    (measurePreserving_prod_add_swap volume volume).integrable_comp_of_integrable
      ((integrable_conj hf.1).mul_prod hg.1)
  obtain ⟨C, hC⟩ := hg.2
  --> C : ℝ;  hC : ∀ (r : Space), ‖g r‖ ≤ C
  refine ⟨⟨h.integral_prod_left, _, fun q => norm_integral_le_of_norm_le (hf.1.norm.mul_const C)
    (.of_forall fun p => by grw [norm_mul, hC, RCLike.norm_conj])⟩, fun k => ?_⟩
  --> k : Space
  calc _ = ∫ p, hat (fun q => conj (f p) * g (q + p)) k := by
        simp only [hat, Cells.overlap, ← integral_const_mul]
        --> ⊢ ∫ (x : Space) (a : Space), fourierWave k x * ((starRingEnd ℂ) (f a) * g (a + x)) = ∫ (p : Space) (x : Space), fourierWave k x * ((starRingEnd ℂ) (f p) * g (x + p))
        exact (integral_integral_swap (integrable_fourierWave_mul h)).trans
          (by simp only [add_comm])
    _ = _ := by
      simp only [hat_const_mul, hat_comp_add, ← mul_assoc, integral_mul_const]
      --> ⊢ (∫ (a : Space), (starRingEnd ℂ) (f a) * fourierWave k (-a)) * hat g k = (starRingEnd ℂ) (hat f k) * hat g k
      simp only [hat, ← integral_conj, map_mul, conj_fourierWave, mul_comm]

theorem hasCompactSupport_of_vanish {f : Space → E} {R : ℝ} (h : ∀ p, R < ‖p‖ → f p = 0) :
    HasCompactSupport f :=
  .intro (isCompact_closedBall 0 R) (by simpa)

/-- Two functions that vanish beyond the radius `R` have no product at twice that distance. -/
theorem eq_zero_or_eq_zero {f : Space → E} {R : ℝ} (h : ∀ p, R < ‖p‖ → f p = 0) {q : Space}
    (far : 2 * R < ‖q‖) (p : Space) : f p = 0 ∨ f (p + q) = 0 := by
  grind [norm_le_add_norm_add' p q]

theorem overlap_eq_zero {R : ℝ} (hf : ∀ p, R < ‖p‖ → f p = 0) (hg : ∀ p, R < ‖p‖ → g p = 0)
    (q : Space) (far : 2 * R < ‖q‖) : overlap f g q = 0 :=
  integral_eq_zero_of_ae <| .of_forall fun p => by
    --> ⊢ (fun p => (starRingEnd ℂ) (f p) * g (p + q)) p = 0 p
    obtain h | h := eq_zero_or_eq_zero (f := fun p => (f p, g p)) (by simp_all) far p <;> simp_all

theorem overlap_zero (f : Space → ℂ) : overlap f f 0 = (∫ p, ‖f p‖ ^ 2 : ℝ) := by
  simp [overlap, Complex.conj_mul', ← integral_complex_ofReal]

theorem IsCharge.memLp (h : IsCharge f) : MemLp f 2 := memLp_two_of_bounded h.1 h.2.choose_spec

theorem IsCharge.plancherel (h : IsCharge f) :
    HasIntegral (‖hat f ·‖ ^ 2) ((2 * π) ^ 3 * ∫ r, ‖f r‖ ^ 2) := by
  refine ⟨(memLp_hat h.1 h.memLp).norm.integrable_sq, Complex.ofReal_injective ?_⟩
  --> ⊢ ↑(∫ (x : Space), ‖hat f x‖ ^ 2) = ↑((2 * π) ^ 3 * ∫ (r : Space), ‖f r‖ ^ 2)
  simpa [Complex.conj_mul', ← integral_complex_ofReal] using
    integral_conj_hat_mul h.1 h.memLp h.1 h.memLp

/-- Plancherel's identity, after a translation by `s` and a boost by `q`. -/
theorem hat_conj_mul (hf : IsSchwartz f) (hg : IsSchwartz g) (q s : Space) :
    hat (fun p => conj (hat f p) * hat g (p + q)) s =
      ((2 * π) ^ 3 : ℝ) * hat (fun r => conj (f (r + s)) * g r) q := by
  have boost : IsCharge fun r => fourierWave q r * g r :=
    ⟨integrable_fourierWave_mul hg.integrable, by simpa using hg.bounded⟩
  have shift (p) : hat (fun r => fourierWave q r * g r) p = hat g (p + q) := by
    simp only [hat, fourierWave_comm (p + q), fourierWave_add, fourierWave_comm p,
      fourierWave_comm q, mul_assoc]
  simpa only [hat_comp_add, shift, map_mul, conj_fourierWave, neg_neg, mul_assoc,
      ← fourierWave_comm s, ← mul_left_comm (fourierWave q _)] using!
    integral_conj_hat_mul (hf.comp_add s).integrable ((hf.comp_add s).memLp 2) boost.1 boost.memLp

/-- Four Fourier transforms return a multiple of the function. -/
theorem _root_.Jellium.Math.IsSchwartz.exists_hat (h : IsSchwartz f) :
    ∃ g, IsSchwartz g ∧ hat g = f :=
  ⟨_, h.hat.hat.hat.const_mul ((2 * π) ^ 6)⁻¹,
    funext fun k => by
      --> ⊢ hat (fun x => ((2 * ↑π) ^ 6)⁻¹ * hat (hat (hat f)) x) k = f k
      rw [hat_const_mul, h.hat.hat.hat_hat, h.hat_hat]
      --> ⊢ ((2 * ↑π) ^ 6)⁻¹ * (↑((2 * π) ^ 3) * (↑((2 * π) ^ 3) * f (- -k))) = f k
      simp [field]⟩

theorem _root_.Jellium.Math.IsSchwartz.overlap (h : IsSchwartz f) : IsSchwartz (overlap f f) := by
  obtain ⟨g, hg, rfl⟩ := h.exists_hat
  --> g : Space → ℂ;  hg : IsSchwartz g;  h : IsSchwartz (hat g)  ⊢ IsSchwartz (overlap (hat g) (hat g))
  exact (((hg.comp_add 0).conjugate.mul hg).hat.const_mul _).congr fun q =>
    (hat_conj_mul hg hg q 0).symm.trans (hat_zero _)

/-! ### The Coulomb energy -/

/-- The Coulomb integral in momentum space, for a real function. -/
theorem IsCharge.integral_div_norm (hf : IsCharge f) {F : Space → ℝ} (h : ∀ r, F r = f r) :
    Integrable (fun r => F r / ‖r‖) ∧ Integrable (fun q => coulombHat q * (hat f q).re) ∧
    ∫ r, F r / ‖r‖ = (∫ q, coulombHat q * (hat f q).re) / (2 * π) ^ 3 := by
  obtain ⟨h₁, h₂, e⟩ := integral_coulombHat_mul_hat hf.1 hf.2.choose_spec
  --> h₁ : Integrable (fun r => f r / ↑‖r‖) volume
  --> h₂ : Integrable (fun q => ↑(coulombHat q) * hat f q) volume
  --> e : ∫ (q : Space), ↑(coulombHat q) * hat f q = ↑((2 * π) ^ 3) * ∫ (r : Space), f r / ↑‖r‖
  have := integral_re h₂
  --> this : ∫ (x : Space), RCLike.re (↑(coulombHat x) * hat f x) = RCLike.re (∫ (x : Space), ↑(coulombHat x) * hat f x)
  simp only [e, ← h, ← Complex.ofReal_div, integral_complex_ofReal, RCLike.re_to_complex,
    Complex.re_ofReal_mul] at this
  --> this : ∫ (x : Space), coulombHat x * (hat f x).re = (2 * π) ^ 3 * (↑(∫ (x : Space), F x / ‖x‖)).re
  exact ⟨by simpa [← h] using h₁.re, by simpa using h₂.re, by simp [this]⟩

/-- **The repulsion in momentum space.** -/
theorem repulsion_eq [Fintype ι] {f g : ι → Space → ℂ} (hf : ∀ i, IsCharge (f i))
    (hg : ∀ i, IsCharge (g i)) (hP : Repels P) (h : ∀ r r', P r r' = ∑ i, conj (f i r') * g i r) :
    letI F q := coulombHat q * (∑ i, conj (hat (f i) q) * hat (g i) q).re
    Integrable F ∧ repulsion P = (∫ q, F q) / (2 * π) ^ 3 := by
  have term (i) := (hf i).overlap (hg i)
  --> term : ∀ (i : ι), IsCharge (overlap (f i) (g i)) ∧ ∀ (k : Space), hat (overlap (f i) (g i)) k = (starRingEnd ℂ) (hat (f i) k) * hat (g i) k
  have := (IsCharge.sum univ fun i => (term i).1).integral_div_norm
    (F := fun s => ∫ r, P (r + s) r) fun s => by
      --> s : Space  ⊢ ↑(∫ (r : Space), P (r + s) r) = ∑ i, overlap (f i) (g i) s
      simp only [← integral_complex_ofReal, h]
      --> ⊢ ∫ (x : Space), ∑ i, (starRingEnd ℂ) (f i x) * g i (x + s) = ∑ i, overlap (f i) (g i) s
      exact integral_finsetSum _ fun i _ => (hf i).integrable_overlap (hg i) s
  --> this : Integrable (fun r => (∫ (r_1 : Space), P (r_1 + r) r_1) / ‖r‖) volume ∧ Integrable (fun q => coulombHat q * (hat (fun r => ∑ i, overlap (f i) (g i) r) q).re) volume ∧ ∫ (r : Space), (∫ (r_1 : Space), P (r_1 + r) r_1) / ‖r‖ = (∫ (q : Space), coulombHat q * (hat (fun r => ∑ i, overlap (f i) (g i) r) q).re) / (2 * π) ^ 3
  simpa only [hP.separations.eq, hat_sum fun i _ => (term i).1.1, term] using this.2

/-- The classical energy of a real charge, in momentum space. -/
theorem IsCharge.repulsion_self {ρ : Space → ℝ} (h : IsCharge ρ) :
    letI F q := coulombHat q * ‖hat (ρ ·) q‖ ^ 2
    Integrable F ∧ repulsion (ρ · * ρ ·) = (∫ q, F q) / (2 * π) ^ 3 := by
  simpa only [Fintype.sum_unique, Complex.conj_mul', ← Complex.ofReal_pow, Complex.ofReal_re] using
    repulsion_eq (fun _ : Unit => h.ofReal) (fun _ => h.ofReal) (h.repels h) (by simp [mul_comm])

/-! ### The background -/

/-- The density of the positive charge. -/
def backgroundDensity (e : Fin 3 → Space) (n : ℕ) : Space → ℝ :=
  (region e n).indicator fun _ => 1 / cellVolume e

theorem isCharge_background (e : Fin 3 → Space) (n : ℕ) : IsCharge (backgroundDensity e n) :=
  ⟨(integrableOn_const (volume_region_ne_top e n)).integrable_indicator (measurableSet_region e n),
    ‖1 / cellVolume e‖, norm_indicator_le_norm_self _⟩

/-- The classical energies of the electrons and the background add up to that of the net charge. -/
theorem IsCharge.repulsion_net {ρ : Space → ℝ} (h : IsCharge ρ) {e : Fin 3 → Space}
    (he : 0 < cellVolume e) (n : ℕ) :
    letI net r := ρ r - backgroundDensity e n r
    repulsion (net · * net ·) = repulsion (ρ · * ρ ·) -
      2 * (∫ r, backgroundPotential e n r * ρ r) + 2 * backgroundEnergy e n := by
  have mean (f : Space → ℝ) : _ = ∫ r, f r * backgroundDensity e n r :=
    (integral_Icc_comp_sum_smul_edges n he f).trans <| (mul_comm ..).trans <| by
      --> f : Space → ℝ
      --> ⊢ (∫ (y : Space) in region e n, f y) * (1 / cellVolume e) = ∫ (r : Space), f r * backgroundDensity e n r
      simp only [backgroundDensity, ← Set.indicator_mul_right _ f,
        integral_indicator (measurableSet_region e n), integral_mul_const]
  --> mean : ∀ (f : Space → ℝ), ∫ (t : Fin 3 → ℝ) in Set.Icc 0 fun x => ↑n, f (∑ k, t k • e k) = ∫ (r : Space), f r * backgroundDensity e n r
  have cross {f} (hf : IsCharge f) :
      HasIntegral (fun p : Space × Space => f p.1 * backgroundDensity e n p.2 / ‖p.1 - p.2‖)
        (∫ r, backgroundPotential e n r * f r) := by
    have sum := (hf.repels (isCharge_background e n)).hasIntegral
    --> sum : HasIntegral (fun p => f p.1 * backgroundDensity e n p.2 / ‖p.1 - p.2‖) (repulsion fun x1 x2 => f x1 * backgroundDensity e n x2)
    refine sum.congr (fun _ => rfl) (.trans (congrArg _ (funext fun r => ?_)) sum.fubini.eq)
    --> r : Space
    --> ⊢ backgroundPotential e n r * f r = ∫ (y : Space), f (r, y).1 * backgroundDensity e n (r, y).2 / ‖(r, y).1 - (r, y).2‖
    rw [backgroundPotential, mean (1 / ‖r - ·‖), ← integral_mul_const]
    --> ⊢ ∫ (a : Space), 1 / ‖r - a‖ * backgroundDensity e n a * f r = …
    exact congrArg _ (funext fun _ => by ring)
  refine ((h.repels h).hasIntegral.sub
      ((cross h).add ((cross h).map Measure.measurePreserving_swap))
    |>.add (cross (isCharge_background e n)) |>.congr (fun p => ?_) ?_).eq
  --> p : Space × Space
  --> ⊢ (fun x1 x2 => …) p.1 p.2 / ‖p.1 - p.2‖ = ρ p.1 * ρ p.2 / ‖p.1 - p.2‖ - (ρ p.1 * backgroundDensity e n p.2 / ‖p.1 - p.2‖ + ρ p.swap.1 * backgroundDensity e n p.swap.2 / ‖p.swap.1 - p.swap.2‖) + backgroundDensity e n p.1 * backgroundDensity e n p.2 / ‖p.1 - p.2‖
  · simp only [Prod.swap, norm_sub_rev p.2]
    --> ⊢ (ρ p.1 - backgroundDensity e n p.1) * (ρ p.2 - backgroundDensity e n p.2) / ‖p.1 - p.2‖ = ρ p.1 * ρ p.2 / ‖p.1 - p.2‖ - (… + ρ p.2 * backgroundDensity e n p.1 / ‖p.1 - p.2‖) + …
    ring
  --> ⊢ … = (repulsion fun x1 x2 => ρ x1 * ρ x2) - ((∫ (r : Space), backgroundPotential e n r * ρ r) + ∫ (r : Space), backgroundPotential e n r * ρ r) + ∫ (r : Space), backgroundPotential e n r * backgroundDensity e n r
  · rw [backgroundEnergy, mean]
    --> ⊢ … + 2 * ((∫ (r : Space), …) / 2) = (repulsion fun x1 x2 => ρ x1 * ρ x2) - ((∫ (r : Space), backgroundPotential e n r * ρ r) + ∫ (r : Space), backgroundPotential e n r * ρ r) + ∫ (r : Space), backgroundPotential e n r * backgroundDensity e n r
    ring

end Jellium.Cells

end

end Jellium.Upper.Cells.Charges

section Jellium.Upper.Cells.Functional

/-!
# The energy in terms of orbitals

Let the field at a point be a combination of finitely many modes, whose coefficients are the values
of orbitals. The density is then a quadratic form `q₁` in those values, and the density of pairs is
a form `q₂` that is quadratic in the values at each of two points. These forms determine the energy
(`functional`), so that we can change the orbitals without looking at the state.

We use only that the forms are continuous and homogeneous. For Schwartz orbitals, that makes all the
integrals converge, and lets us cut the orbitals off far away (`continuousAt_functional`).
-/

open MeasureTheory Finset Filter Jellium.Math
open scoped Shortcuts Topology ContDiff

noncomputable section

namespace Jellium.Cells

variable {κ : Type} {e : Fin 3 → Space} {n : ℕ}

/-- A partial derivative. -/
def derivative (k : Fin 3) (f : Space → ℂ) (r : Space) : ℂ := fderiv ℝ f r (.single k 1)

/-- The energy of a state with the squared norm `q₀`, and the forms `q₁` and `q₂`. Here `u i σ` is
the component of orbital `i` with spin `σ`. -/
def functional (e : Fin 3 → Space) (n : ℕ) (u : κ → Bool → Space → ℂ) (q₀ : ℝ) (q₁ : (κ → ℂ) → ℝ)
    (q₂ : (κ → ℂ) → (κ → ℂ) → ℝ) : ℝ :=
  (∑ σ, ∑ k, ∫ r, q₁ fun i => derivative k (u i σ) r) / 2 -
    (∑ σ, ∫ r, backgroundPotential e n r * q₁ (u · σ r)) +
    (∑ σ, ∑ τ, repulsion fun r r' => q₂ (u · σ r) (u · τ r')) / 2 + backgroundEnergy e n * q₀

/-- A continuous function that scales like a quadratic form. -/
structure IsQuadratic (q : (κ → ℂ) → ℝ) : Prop where
  continuous : Continuous q
  smul (t : ℂ) f : q (t • f) = ‖t‖ ^ 2 * q f

/-- A continuous function that scales like a quadratic form in each of its two variables. -/
structure IsBiquadratic (q : (κ → ℂ) → (κ → ℂ) → ℝ) : Prop where
  continuous : Continuous fun p : _ × _ => q p.1 p.2
  smul (s t : ℂ) f g : q (s • f) (t • g) = ‖s‖ ^ 2 * ‖t‖ ^ 2 * q f g

theorem _root_.Jellium.Math.IsSchwartz.derivative {f} (h : IsSchwartz f) (k) :
    IsSchwartz (derivative k f) :=
  h.elim fun f h => h ▸ ⟨LineDeriv.lineDerivOp (EuclideanSpace.single k (1 : ℝ)) f, rfl⟩

theorem derivative_affine (k) (f : Space → ℂ) (c : ℂ) (t : ℝ) (a r : Space) :
    derivative k (fun r => c * f (t • r + a)) r = c * t * derivative k f (t • r + a) := by
  change fderiv ℝ (c • fun r => (fun x => f (x + a)) (t • r)) r _ = _
  --> ⊢ (fderiv ℝ (c • fun r => (fun x => f (x + a)) (t • r)) r) (EuclideanSpace.single k 1) = c * ↑t * derivative k f (t • r + a)
  rw [fderiv_const_smul_field, Pi.smul_apply, fderiv_comp_smul (f := fun x => f (x + a)),
    fderiv_comp_add_right]
  --> ⊢ (c • t • fderiv ℝ f (t • r + a)) (EuclideanSpace.single k 1) = c * ↑t * derivative k f (t • r + a)
  simp [derivative, mul_assoc]

/-- A smooth function that falls from `1` to `0` between the radii `1` and `2`. -/
def cutoff (r : Space) : ℂ := (default : ContDiffBump (0 : Space)) r

theorem hasCompactSupport_cutoff : HasCompactSupport cutoff :=
  (ContDiffBump.hasCompactSupport _).comp_left Complex.ofReal_zero

@[fun_prop] theorem contDiff_cutoff : ContDiff ℝ ∞ cutoff :=
  Complex.ofRealCLM.contDiff.comp (ContDiffBump.contDiff _)

theorem isSchwartz_cutoff : IsSchwartz cutoff :=
  isSchwartz_of_compact contDiff_cutoff hasCompactSupport_cutoff

@[fun_prop] theorem continuous_cutoff : Continuous cutoff := contDiff_cutoff.continuous

@[simp] theorem cutoff_zero : cutoff 0 = 1 :=
  congrArg _ (ContDiffBump.one_of_mem_closedBall _ (Metric.mem_closedBall_self zero_le_one))

theorem norm_cutoff_le (r : Space) : ‖cutoff r‖ ≤ 1 :=
  (Complex.norm_of_nonneg (ContDiffBump.nonneg _)).trans_le (ContDiffBump.le_one _)

theorem norm_lt_of_cutoff {r : Space} (h : cutoff r ≠ 0) : ‖r‖ < 2 :=
  mem_ball_zero_iff.1 ((ContDiffBump.support_eq default).le (Complex.ofReal_ne_zero.1 h))

theorem integrable_attraction (he : 0 < cellVolume e) {ρ : Space → ℝ} (h : Integrable ρ) :
    Integrable fun r => backgroundPotential e n r * ρ r :=
  h.bdd_mul (measurable_backgroundPotential e n).aestronglyMeasurable (.of_forall fun r =>
    (abs_of_nonneg (backgroundPotential_nonneg e n r)).trans_le
      ((exists_backgroundPotential_le n he).choose_spec r))

variable [Fintype κ] {q₁ : (κ → ℂ) → ℝ} {q₂ : (κ → ℂ) → (κ → ℂ) → ℝ} {u v : κ → Space → ℂ}

theorem derivative_sum (hu : ∀ i, IsSchwartz (u i)) (a : κ → ℂ) (k r) :
    derivative k (fun r => ∑ i, u i r * a i) r = ∑ i, derivative k (u i) r * a i := by
  rw [derivative,
    (HasFDerivAt.fun_sum fun i _ => ((hu i).differentiable r).hasFDerivAt.mul_const _).fderiv]
  --> ⊢ (∑ i, a i • fderiv ℝ (u i) r) (EuclideanSpace.single k 1) = ∑ i, derivative k (u i) r * a i
  simp [derivative, mul_comm]

private theorem exists_unit (f : κ → ℂ) : ∃ g ∈ Metric.closedBall 0 1, (‖f‖ : ℂ) • g = f :=
  ⟨(‖f‖ : ℂ)⁻¹ • f, by obtain rfl | h := eq_or_ne f 0 <;> simp [norm_smul, *, -Complex.coe_smul]⟩

theorem IsQuadratic.le (h : IsQuadratic q₁) : ∃ C ≥ 0, ∀ f, ‖q₁ f‖ ≤ ‖f‖ ^ 2 * C := by
  obtain ⟨C, hC⟩ := (isCompact_closedBall 0 1).exists_bound_of_continuousOn h.1.continuousOn
  --> C : ℝ;  hC : ∀ x ∈ Metric.closedBall 0 1, ‖q₁ x‖ ≤ C
  refine ⟨C, (norm_nonneg _).trans (hC 0 (by simp)), fun f => ?_⟩
  --> f : κ → ℂ
  obtain ⟨g, hg, e⟩ := exists_unit f
  --> g : κ → ℂ;  hg : g ∈ Metric.closedBall 0 1;  e : ↑‖f‖ • g = f
  grw [← congrArg q₁ e, h.smul, norm_mul, hC g hg]
  --> ⊢ ‖‖↑‖f‖‖ ^ 2‖ * C ≤ ‖f‖ ^ 2 * C
  simp

/-- The density of Schwartz orbitals is bounded and integrable. -/
theorem IsQuadratic.isCharge (h : IsQuadratic q₁) (hu : ∀ i, IsSchwartz (u i)) :
    IsCharge fun r => q₁ (u · r) := by
  obtain ⟨C, C₀, hC⟩ := h.le
  --> C : ℝ;  C₀ : C ≥ 0;  hC : ∀ (f : κ → ℂ), ‖q₁ f‖ ≤ ‖f‖ ^ 2 * C
  choose B hB using fun i => (hu i).bounded
  --> B : κ → ℝ;  hB : ∀ (i : κ) (x : Space), ‖u i x‖ ≤ B i
  have le (r) : ‖(u · r)‖ ≤ ‖B‖ := (pi_norm_le_iff_of_nonneg (norm_nonneg _)).2 fun i =>
    (hB i r).trans ((le_abs_self _).trans (norm_le_pi_norm B i))
  exact ⟨((MemLp.of_eval fun i => (hu i).memLp 2).norm.integrable_sq.mul_const C).mono'
      (h.1.comp (continuous_pi fun i => (hu i).continuous)).aestronglyMeasurable
      (.of_forall fun _ => hC _),
    ‖B‖ ^ 2 * C, fun r => by grw [hC, le]⟩

/-- A density of pairs is dominated by a product of two charges. So it is integrable against any
potential `1 / d` for which such products are. -/
theorem IsBiquadratic.integrable_div (h : IsBiquadratic q₂) (hu : ∀ i, IsSchwartz (u i))
    (hv : ∀ i, IsSchwartz (v i)) {d : Space × Space → ℝ} (hd : Measurable d)
    (products : ∀ {f g}, IsCharge f → IsCharge g → Integrable fun p => f p.1 * g p.2 / d p) :
    Integrable fun p => q₂ (u · p.1) (v · p.2) / d p := by
  have ball := isCompact_closedBall (0 : κ → ℂ) 1
  --> ball : IsCompact (Metric.closedBall 0 1)
  obtain ⟨C, hC⟩ := (ball.prod ball).exists_bound_of_continuousOn h.1.continuousOn
  --> C : ℝ;  hC : ∀ x ∈ Metric.closedBall 0 1 ×ˢ Metric.closedBall 0 1, ‖q₂ x.1 x.2‖ ≤ C
  have sq : IsQuadratic fun f : κ → ℂ => ‖f‖ ^ 2 := ⟨by fun_prop, by simp [norm_smul, mul_pow]⟩
  refine ((products (sq.isCharge hu) (sq.isCharge hv)).norm.mul_const C).mono'
    ((h.1.comp ((continuous_pi fun i => (hu i).continuous).prodMap
      (continuous_pi fun i => (hv i).continuous))).aestronglyMeasurable.mul (by fun_prop))
    (.of_forall fun p => ?_)
  --> p : Space × Space
  --> ⊢ ‖(q₂ (fun x => u x p.1) fun x => v x p.2) / d p‖ ≤ ‖‖fun x => u x p.1‖ ^ 2 * ‖fun x => v x p.2‖ ^ 2 / d p‖ * C
  obtain ⟨f, hf, e⟩ := exists_unit (u · p.1)
  --> f : κ → ℂ;  hf : f ∈ Metric.closedBall 0 1;  e : ↑‖fun x => u x p.1‖ • f = fun x => u x p.1
  obtain ⟨g, hg, e'⟩ := exists_unit (v · p.2)
  --> g : κ → ℂ;  hg : g ∈ Metric.closedBall 0 1;  e' : ↑‖fun x => v x p.2‖ • g = fun x => v x p.2
  grw [← congrArg₂ q₂ e e', h.smul, norm_div, norm_mul, hC (f, g) ⟨hf, hg⟩]
  --> ⊢ ‖‖↑‖fun x => u x p.1‖‖ ^ 2 * ‖↑‖fun x => v x p.2‖‖ ^ 2‖ * C / ‖d p‖ ≤ …
  simp [mul_div_right_comm]

theorem IsBiquadratic.repels (h : IsBiquadratic q₂) (hu : ∀ i, IsSchwartz (u i))
    (hv : ∀ i, IsSchwartz (v i)) : Repels fun r r' => q₂ (u · r) (v · r') :=
  h.integrable_div hu hv (by fun_prop) IsCharge.repels

theorem IsBiquadratic.integrable (h : IsBiquadratic q₂) (hu : ∀ i, IsSchwartz (u i)) :
    Integrable fun p : Space × Space => q₂ (u · p.1) (u · p.2) := by
  simpa using h.integrable_div hu hu measurable_const fun hf hg => (hf.1.mul_prod hg.1).div_const 1

/-! ### Cutting the orbitals off -/

omit [Fintype κ] in
/-- The energy in a potential `V` depends continuously on the inverse width `t` of a cutoff. -/
theorem IsQuadratic.continuous_cutoff (h : IsQuadratic q₁) {V : Space → ℝ}
    (hV : Integrable fun r => V r * q₁ (u · r)) :
    Continuous fun t : ℝ => ∫ r, V r * q₁ (cutoff (t • r) • (u · r)) := by
  simp only [h.smul, mul_left_comm (V _)]
  --> ⊢ Continuous fun t => ∫ (r : Space), ‖cutoff (t • r)‖ ^ 2 * (V r * q₁ fun x => u x r)
  exact continuous_of_dominated (fun _ => .mul (by fun_prop) hV.1)
    (fun _ => .of_forall fun _ => by grw [norm_mul, norm_pow, norm_norm, norm_cutoff_le]; /-> x✝¹ : ℝ;  x✝ : Space  ⊢ 1 ^ 2 * ‖V x✝ * q₁ fun x => u x x✝‖ ≤ ‖V x✝ * q₁ fun x => u x x✝‖ -/ simp)
    hV.norm (.of_forall (by fun_prop))

omit [Fintype κ] in
/-- The energy of an interaction `1 / d` depends continuously on the inverse width of a cutoff. -/
theorem IsBiquadratic.continuous_cutoff (h : IsBiquadratic q₂) {d : Space × Space → ℝ}
    (hd : Integrable fun p => q₂ (u · p.1) (v · p.2) / d p) :
    Continuous fun t : ℝ =>
      ∫ p, q₂ (cutoff (t • p.1) • (u · p.1)) (cutoff (t • p.2) • (v · p.2)) / d p := by
  simp only [h.smul, mul_div_assoc]
  --> ⊢ Continuous fun t => ∫ (p : Space × Space), ‖cutoff (t • p.1)‖ ^ 2 * ‖cutoff (t • p.2)‖ ^ 2 * ((q₂ (fun x => u x p.1) fun x => v x p.2) / d p)
  exact continuous_of_dominated (fun _ => .mul (by fun_prop) hd.1)
    (fun _ => .of_forall fun _ => by
      --> x✝¹ : ℝ;  x✝ : Space × Space
      --> ⊢ ‖‖cutoff (x✝¹ • x✝.1)‖ ^ 2 * ‖cutoff (x✝¹ • x✝.2)‖ ^ 2 * ((q₂ (fun x => u x x✝.1) fun x => v x x✝.2) / d x✝)‖ ≤ ‖(q₂ (fun x => u x x✝.1) fun x => v x x✝.2) / d x✝‖
      simp only [norm_mul, norm_pow, norm_norm]; grw [norm_cutoff_le, norm_cutoff_le]; /-> ⊢ 1 ^ 2 * 1 ^ 2 * … ≤ ‖(q₂ (fun x => u x x✝.1) fun x => v x x✝.2) / d x✝‖ -/ simp)
    hd.norm (.of_forall (by fun_prop))

/-- The kinetic energy of a wide cutoff is small. -/
theorem IsQuadratic.continuousAt_kinetic (h : IsQuadratic q₁) (hu : ∀ i, IsSchwartz (u i)) (k) :
    ContinuousAt
      (fun t : ℝ => ∫ r, q₁ fun i => derivative k (fun r => cutoff (t • r) * u i r) r) 0 := by
  -- By the product rule, the gradient of the cutoff comes with the small factor `t`.
  have rule (t : ℝ) (r) : (fun i => derivative k (fun r => cutoff (t • r) * u i r) r) =
      cutoff (t • r) • (fun i => derivative k (u i) r) +
        (t * derivative k cutoff (t • r)) • (u · r) := by
    ext i
    --> i : κ
    --> ⊢ derivative k (fun r => cutoff (t • r) * u i r) r = ((cutoff (t • r) • fun i => derivative k (u i) r) + (↑t * derivative k cutoff (t • r)) • fun x => u x r) i
    have := isSchwartz_cutoff.differentiable
    --> this : Differentiable ℝ cutoff
    rw [derivative, fderiv_fun_mul (by fun_prop) ((hu i).differentiable r), fderiv_comp_smul]
    --> ⊢ (cutoff (t • r) • fderiv ℝ (u i) r + u i r • t • fderiv ℝ cutoff (t • r)) (EuclideanSpace.single k 1) = …
    simp [derivative, mul_comm]
  -- For `|t| ≤ 1`, the orbitals and their gradients give an integrable majorant.
  obtain ⟨C, C₀, hC⟩ := h.le
  --> C : ℝ;  C₀ : C ≥ 0;  hC : ∀ (f : κ → ℂ), ‖q₁ f‖ ≤ ‖f‖ ^ 2 * C
  obtain ⟨B, hB⟩ := (isSchwartz_cutoff.derivative k).bounded
  --> B : ℝ;  hB : ∀ (x : Space), ‖derivative k cutoff x‖ ≤ B
  have hu' (i) := (hu i).derivative k
  --> hu' : ∀ (i : κ), IsSchwartz (derivative k (u i))
  have := h.continuous
  --> this : Continuous q₁
  have := (isSchwartz_cutoff.derivative k).continuous
  --> this : Continuous (derivative k cutoff)
  have (i : κ) := (hu i).continuous
  --> this : ∀ (i : κ), Continuous (u i)
  have (i : κ) := (hu' i).continuous
  --> this : ∀ (i : κ), Continuous (derivative k (u i))
  simp only [rule]
  --> ⊢ ContinuousAt (fun t => ∫ (r : Space), q₁ ((cutoff (t • r) • fun i => derivative k (u i) r) + (↑t * derivative k cutoff (t • r)) • fun x => u x r)) 0
  refine continuousAt_of_dominated
    (.of_forall fun _ => Continuous.aestronglyMeasurable (by fun_prop)) ?_
    (((MemLp.of_eval fun i => (hu' i).memLp 2).norm.add
      ((MemLp.of_eval fun i => (hu i).memLp 2).norm.const_mul B)).integrable_sq.mul_const C)
    (.of_forall (by fun_prop))
  --> ⊢ ∀ᶠ (x : ℝ) in 𝓝 0, ∀ᵐ (a : Space), ‖q₁ ((cutoff (x • a) • fun i => derivative k (u i) a) + (↑x * derivative k cutoff (x • a)) • fun x => u x a)‖ ≤ ((fun x => ‖fun i => derivative k (u i) x‖) + fun x => B * ‖fun i => u i x‖) a ^ 2 * C
  filter_upwards [Metric.closedBall_mem_nhds 0 one_pos] with t ht
  --> t : ℝ;  ht : t ∈ Metric.closedBall 0 1
  --> ⊢ ∀ᵐ (a : Space), ‖q₁ ((cutoff (t • a) • fun i => derivative k (u i) a) + (↑t * derivative k cutoff (t • a)) • fun x => u x a)‖ ≤ …
  filter_upwards with r
  --> r : Space
  --> ⊢ ‖q₁ ((cutoff (t • r) • fun i => derivative k (u i) r) + (↑t * derivative k cutoff (t • r)) • fun x => u x r)‖ ≤ … r ^ 2 * C
  grw [hC, norm_add_le, norm_smul, norm_smul, norm_cutoff_le, norm_mul, Complex.norm_real,
    mem_closedBall_zero_iff.1 ht, hB, one_mul, one_mul, Pi.add_apply]

/-- Cutting the orbitals off far away hardly changes the energy. -/
theorem continuousAt_functional (he : 0 < cellVolume e) (n : ℕ) (q₀ : ℝ) (h₁ : IsQuadratic q₁)
    (h₂ : IsBiquadratic q₂) {u : κ → Bool → Space → ℂ} (hu : ∀ σ i, IsSchwartz (u i σ)) :
    ContinuousAt (fun t : ℝ => functional e n (fun i σ r => cutoff (t • r) * u i σ r) q₀ q₁ q₂) 0 :=
  have kinetic := tendsto_finsetSum univ fun σ _ =>
    tendsto_finsetSum univ fun k _ => h₁.continuousAt_kinetic (hu σ) k
  have one := continuous_finsetSum univ fun σ _ =>
    h₁.continuous_cutoff (integrable_attraction (n := n) he (h₁.isCharge (hu σ)).1)
  have two := continuous_finsetSum univ fun σ _ =>
    continuous_finsetSum univ fun τ _ => h₂.continuous_cutoff (h₂.repels (hu σ) (hu τ))
  (((kinetic.div_const 2).sub (one.tendsto 0)).add ((two.tendsto 0).div_const 2)).add_const _

-- Left out here: 39 repetitive declarations (integrable_comp_vecCons, integral_eq_integral_vecCons, integral_eq_integral_vecCons₂, …, variational).
end Jellium.Cells
end
end Jellium.Upper.Cells.Functional
section Jellium.Upper.Cells.WaveFunctions
open MeasureTheory Finset Jellium.Math Jellium.Fock
open Matrix (vecCons)
open scoped Shortcuts ComplexInnerProductSpace ComplexConjugate Nat
noncomputable section
namespace Jellium.Cells

/-- With `count σ` electrons of spin `σ`, no state has an energy below `b`. -/
def IsFloor (e : Fin 3 → Space) (n : ℕ) (count : Bool → ℕ) (b : ℝ) : Prop :=
  ∀ ψ, IsState (count true + count false) (count true) ψ → b ≤ energy (potential e n) ψ

/-- Orthonormal orbitals of compact support, each with its own spin. -/
structure Orbitals (κ : Type) [DecidableEq κ] where
  /-- The spin of each orbital. -/
  spin : κ → Bool
  /-- Its values in space. -/
  shape : κ → Space → ℂ
  /-- All the orbitals vanish beyond this distance. -/
  radius : ℝ
  schwartz k : IsSchwartz (shape k)
  vanish k r : radius < ‖r‖ → shape k r = 0
  orthonormal j k : spin j = spin k → ∫ r, conj (shape j r) * shape k r = if j = k then 1 else 0

variable {κ E : Type} [Fintype κ] [NormedAddCommGroup E] [InnerProductSpace ℂ E]
  {e : Fin 3 → Space} {n N : ℕ} (c : κ → E →L[ℂ] E) (ψ : E)

@[fun_prop] theorem continuous_field : Continuous (field c) :=
  (field c).continuous_of_finiteDimensional

theorem isQuadratic_field : IsQuadratic (‖field c · ψ‖ ^ 2) :=
  ⟨by fun_prop, by simp [norm_smul, mul_pow]⟩

theorem isBiquadratic_field : IsBiquadratic fun f g => ‖field c g (field c f ψ)‖ ^ 2 :=
  ⟨by fun_prop, by simp [norm_smul, mul_pow, mul_assoc]⟩

theorem inner_sum_smul (f g : κ → ℂ) (v w : κ → E) :
    ⟪∑ i, f i • v i, ∑ j, g j • w j⟫ = ∑ i, ∑ j, ⟪v i, w j⟫ * (conj (f i) * g j) := by
  rw [sum_inner]
  --> ⊢ ∑ i, ⟪f i • v i, ∑ j, g j • w j⟫ = ∑ i, ∑ j, ⟪v i, w j⟫ * ((starRingEnd ℂ) (f i) * g j)
  simp only [inner_sum, inner_smul_left, inner_smul_right]
  --> ⊢ ∑ x, ∑ x_1, g x_1 * ((starRingEnd ℂ) (f x) * ⟪v x, w x_1⟫) = …
  congr! 2
  --> x✝¹ : κ;  a✝¹ : x✝¹ ∈ univ;  x✝ : κ;  a✝ : x✝ ∈ univ
  --> ⊢ g x✝ * ((starRingEnd ℂ) (f x✝¹) * ⟪v x✝¹, w x✝⟫) = ⟪v x✝¹, w x✝⟫ * ((starRingEnd ℂ) (f x✝¹) * g x✝)
  ring

namespace Orbitals

variable [DecidableEq κ] (B : Orbitals κ)

/-- The component of an orbital with spin `σ`. -/
def value (k : κ) (σ : Bool) : Space → ℂ := if B.spin k = σ then B.shape k else fun _ => 0

/-- The indicator of the modes with spin `σ`. -/
def weight (σ : Bool) (k : κ) : ℝ := if B.spin k = σ then 1 else 0

/-- The energy of `ψ`, if `c` annihilates the electrons in these orbitals. -/
protected def energy (e : Fin 3 → Space) (n : ℕ) (c : κ → E →L[ℂ] E) (ψ : E) : ℝ :=
  functional e n B.value (‖ψ‖ ^ 2) (‖field c · ψ‖ ^ 2) fun f g => ‖field c g (field c f ψ)‖ ^ 2

/-- Annihilates electrons at the points `z`. -/
def remnant (z : Fin N → Electron) : E →L[ℂ] E := removeAll c fun j => (B.value · (z j).2 (z j).1)

/-- The density of `N` electrons at the positions `x`. -/
def density (x : Fin N → Space) : ℝ := spinSum (‖B.remnant c · ψ‖ ^ 2) x

omit [Fintype κ] in
theorem isSchwartz_value (σ k) : IsSchwartz (B.value k σ) := by
  unfold value; split; /-> h✝ : B.spin k = σ  ⊢ IsSchwartz (B.shape k) -/ exacts [B.schwartz k, .zero]

omit [Fintype κ] in
theorem value_eq_zero (k σ) {r} (h : B.radius < ‖r‖) : B.value k σ r = 0 := by
  unfold value; split; /-> h✝ : B.spin k = σ  ⊢ B.shape k r = 0 -/ exacts [B.vanish k r h, rfl]

/-- Parseval's identity for the orbitals of spin `σ`, with vectors as coefficients. -/
theorem parseval (σ) (v : κ → E) :
    ∫ r, ‖∑ k, B.value k σ r • v k‖ ^ 2 = ∑ k, B.weight σ k * ‖v k‖ ^ 2 := by
  have h (j k) : ∫ r, conj (B.value j σ r) * B.value k σ r =
      if j = k then (B.weight σ k : ℂ) else 0 := by
    have := B.orthonormal j k
    --> this : B.spin j = B.spin k → ∫ (r : Space), (starRingEnd ℂ) (B.shape j r) * B.shape k r = if j = k then 1 else 0
    unfold value weight
    --> ⊢ ∫ (r : Space), (starRingEnd ℂ) ((if B.spin j = σ then B.shape j else fun x => 0) r) * (if B.spin k = σ then B.shape k else fun x => 0) r = if j = k then ↑(if B.spin k = σ then 1 else 0) else 0
    split_ifs <;> simp_all
  rw [← Complex.ofReal_inj, ← integral_complex_ofReal]
  --> ⊢ ∫ (x : Space), ↑(‖∑ k, B.value k σ x • v k‖ ^ 2) = ↑(∑ k, B.weight σ k * ‖v k‖ ^ 2)
  push_cast [norm_sq_eq_inner, inner_sum_smul, ← Fintype.sum_prod_type']
  --> ⊢ ∫ (x : Space), ∑ x_1, ⟪v x_1.1, v x_1.2⟫ * ((starRingEnd ℂ) (B.value x_1.1 σ x) * B.value x_1.2 σ x) = ∑ x, ↑(B.weight σ x) * ⟪v x, v x⟫
  rw [integral_finsetSum _ fun _ _ =>
    ((B.isSchwartz_value ..).conjugate.mul (B.isSchwartz_value ..)).integrable.const_mul _]
  --> ⊢ ∑ i, ∫ (a : Space), ⟪v i.1, v i.2⟫ * ((starRingEnd ℂ) (B.value i.1 σ a) * B.value i.2 σ a) = ∑ x, ↑(B.weight σ x) * ⟪v x, v x⟫
  simp only [integral_const_mul, h]
  --> ⊢ (∑ x, ⟪v x.1, v x.2⟫ * if x.1 = x.2 then ↑(B.weight σ x.2) else 0) = ∑ x, ↑(B.weight σ x) * ⟪v x, v x⟫
  simp [Fintype.sum_prod_type, mul_comm]

theorem contDiff_remnant (σ : Fin N → Bool) :
    ContDiff ℝ (⊤ : ℕ∞) fun x => B.remnant c (withSpin σ x) ψ :=
  (((contDiff_removeAll c).clm_apply contDiff_const).restrict_scalars ℝ).comp <|
    contDiff_pi.2 fun j => contDiff_pi.2 fun k =>
      (B.isSchwartz_value (σ j) k).temperate.1.comp (contDiff_apply ℝ (fun _ => Space) j)

/-- The wave function vanishes if any electron is far away. -/
theorem hasCompactSupport_remnant (σ : Fin N → Bool) :
    HasCompactSupport fun x => B.remnant c (withSpin σ x) ψ := by
  have zero {N} (f : Fin N → κ → ℂ) (j) (h : f j = 0) : removeAll c f = 0 := by
    induction j using Fin.succRec with
    --> f : Fin n✝.succ → κ → ℂ;  h : f 0 = 0
    | zero => simp [removeAll, h]
    --> σ : Fin N✝¹ → Bool;  ih : ∀ (f : Fin N → κ → ℂ), f j = 0 → removeAll c f = 0;  f : Fin N.succ → κ → ℂ
    --> h : f j.succ = 0
    | succ N j ih => simp [removeAll, ih (f ·.succ) h]
  refine .intro (isCompact_univ_pi fun _ => isCompact_closedBall 0 B.radius) fun x hx => ?_
  --> x : Fin N → Space;  hx : x ∉ Set.univ.pi fun x => Metric.closedBall 0 B.radius
  --> ⊢ (remnant c B (withSpin σ x)) ψ = 0
  obtain ⟨j, hj⟩ : ∃ j, B.radius < ‖x j‖ := by simpa using hx
  rw [remnant, zero _ j (funext fun k => B.value_eq_zero k _ hj)]
  --> ⊢ 0 ψ = 0
  rfl

theorem continuous_density : Continuous (B.density c ψ (N := N)) :=
  continuous_finsetSum _ fun σ _ => (B.contDiff_remnant c ψ σ).continuous.norm.pow 2

theorem hasCompactSupport_density : HasCompactSupport (B.density c ψ (N := N)) := by
  convert HasCompactSupport.finset_sum (s := univ) fun (σ : Fin N → Bool) _ =>
    (B.hasCompactSupport_remnant c ψ σ).comp_left (g := (‖·‖ ^ 2)) (by simp)
  --> ⊢ density c ψ B = ∑ i, (fun x => ‖x‖ ^ 2) ∘ fun x => (remnant c B (withSpin i x)) ψ
  ext
  --> x✝ : Fin N → Space
  --> ⊢ density c ψ B x✝ = (∑ i, (fun x => ‖x‖ ^ 2) ∘ fun x => (remnant c B (withSpin i x)) ψ) x✝
  simp [density, spinSum]

theorem integrable_density : Integrable (B.density c ψ (N := N)) :=
  (B.continuous_density c ψ).integrable_of_hasCompactSupport (B.hasCompactSupport_density c ψ)

theorem density_vecCons (r) (x : Fin N → Space) :
    B.density c ψ (vecCons r x) = ∑ σ, B.density c (field c (B.value · σ r) ψ) x :=
  spinSum_vecCons ..

/-- The gradient in the first electron acts on its field. -/
theorem kineticDensity_remnant (v : E) (r σ) (z : Fin N → Electron) :
    kineticDensity (⟪v, B.remnant c · ψ⟫) 0 (vecCons (r, σ) z) =
      1 / 2 *
        ∑ k, ‖⟪v, B.remnant c z (field c (fun i => derivative k (B.value i σ) r) ψ)⟫‖ ^ 2 := by
  rw [kineticDensity_vecCons]
  --> ⊢ 1 / 2 * gradientSq (fun r_1 => ⟪v, (remnant c B (vecCons (r_1, (r, σ).2) z)) ψ⟫) (r, σ).1 = …
  change _ * ∑ k, ‖derivative k (fun r => ⟪v, B.remnant c z (field c (B.value · σ r) ψ)⟫) r‖ ^ 2 = _
  --> ⊢ 1 / 2 * ∑ k, ‖derivative k (fun r => ⟪v, (remnant c B z) (((field c) fun x => B.value x σ r) ψ)⟫) r‖ ^ 2 = …
  simp only [field_apply, map_sum, map_smul, inner_sum, inner_smul_right,
    derivative_sum (B.isSchwartz_value σ)]

variable [FiniteDimensional ℂ E]

/-- `ψ` has exactly `count σ` electrons of spin `σ`. -/
def HasSpins (count : Bool → ℕ) (ψ : E) : Prop := ∀ σ, HasTotal c (B.weight σ) (count σ) ψ

variable {c ψ} {count : Bool → ℕ} (hc : IsCAR c)
include hc

private theorem pred (h : HasTotal c 1 (N + 1 : ℕ) ψ) (f) : HasTotal c 1 N (field c f ψ) := by
  simpa using hc.hasTotal_field h (b := 1) fun _ _ => rfl

omit hc [Fintype κ] in
theorem weight_add : B.weight true + B.weight false = 1 := by
  ext k; /-> k : κ  ⊢ (B.weight true + B.weight false) k = 1 k -/ cases h : B.spin k <;> simp [weight, h]

/-- The wave function of `N` electrons has `N !` times the squared norm of the state. -/
theorem integral_density (h : HasTotal c 1 N ψ) :
    ∫ x : Fin N → Space, B.density c ψ x = N ! * ‖ψ‖ ^ 2 := by
  induction N generalizing ψ with
  --> h : HasTotal c 1 (↑0) ψ  ⊢ ∫ (x : Fin 0 → Space), density c ψ B x = ↑0! * ‖ψ‖ ^ 2
  | zero => simp [density, spinSum, remnant, removeAll, volume_pi, Measure.pi_of_empty _]
  | succ N ih =>
    -- The integral over the first electron gives the number operator.
    --> ih : ∀ {ψ : E}, HasTotal c 1 (↑N) ψ → ∫ (x : Fin N → Space), density c ψ B x = ↑N ! * ‖ψ‖ ^ 2
    --> h : HasTotal c 1 (↑(N + 1)) ψ  ⊢ ∫ (x : Fin (N + 1) → Space), density c ψ B x = ↑(N + 1)! * ‖ψ‖ ^ 2
    refine (integral_eq_integral_vecCons (B.integrable_density c ψ)).trans ?_
    --> ⊢ (∫ (x : Space), ∫ (z : Fin N → Space), density c ψ B (vecCons x z) ∂Measure.pi fun x => volume) = ↑(N + 1)! * ‖ψ‖ ^ 2
    simp only [← volume_pi, density_vecCons,
      integral_finsetSum _ fun _ _ => B.integrable_density .., ih (pred hc h _), ← mul_sum,
      integral_const_mul]
    --> ⊢ ↑N ! * ∫ (a : Space), ∑ i, ‖((field c) fun x => B.value x i a) ψ‖ ^ 2 = ↑(N + 1)! * ‖ψ‖ ^ 2
    rw [integral_finsetSum _ fun σ _ => ((isQuadratic_field c ψ).isCharge (B.isSchwartz_value σ)).1,
      Nat.factorial_succ, Nat.mul_comm, Nat.cast_mul, mul_assoc, ← h.sum_norm_sq, ← B.weight_add]
    --> ⊢ ↑N ! * ∑ i, ∫ (a : Space), … = ↑N ! * ∑ i, (B.weight true + B.weight false) i * ‖(c i) ψ‖ ^ 2
    simp [field_apply, parseval, add_mul, sum_add_distrib]

variable {B}

/-- Each component of the wave function is antisymmetric, and has the right spins. -/
theorem HasSpins.isFermionic (h : B.HasSpins c count ψ) (hN : count true + count false = N) (v) :
    IsFermionic (count true) fun z : Fin N → _ => ⟪v, B.remnant c z ψ⟫ where
  smooth σ := ((innerSL ℂ v).contDiff.restrict_scalars ℝ).comp (B.contDiff_remnant c ψ σ)
  antisymm π z := by
    --> ⊢ ⟪v, (remnant c B (z ∘ ⇑π)) ψ⟫ = ↑↑(Equiv.Perm.sign π) * ⟪v, (remnant c B z) ψ⟫
    rw [show B.remnant c (z ∘ π) = π.sign • B.remnant c z from
      hc.removeAll_comp_perm (fun j => (B.value · (z j).2 (z j).1)) π]
    --> ⊢ ⟪v, (Equiv.Perm.sign π • remnant c B z) ψ⟫ = ↑↑(Equiv.Perm.sign π) * ⟪v, (remnant c B z) ψ⟫
    obtain hπ | hπ := Int.units_eq_one_or π.sign <;> simp [hπ]
  spin z hz := by
    -- We can't remove more electrons of either spin than there are, and we remove them all.
    --> ⊢ ⟪v, (remnant c B z) ψ⟫ = 0
    contrapose! hz
    --> hz : ⟪v, (remnant c B z) ψ⟫ ≠ 0  ⊢ #{i | (z i).2 = true} = count true
    have le (σ) : #{j | (z j).2 = σ} ≤ count σ := by
      simpa using (hc.hasTotal_removeAll (h σ) (f := fun j => (B.value · (z j).2 (z j).1))
        (b := fun j => if (z j).2 = σ then 1 else 0) fun j k => by
          --> j : Fin N;  k : κ  ⊢ B.value k (z j).2 (z j).1 ≠ 0 → B.weight σ k = if (z j).2 = σ then 1 else 0
          simp +contextual [value, weight, ite_apply]).nonneg
        (fun _ => by unfold weight; positivity) fun h₀ => hz (by rw [remnant, h₀, inner_zero_right])
    have := card_filter_add_card_filter_not (s := univ) fun j => (z j).2 = true
    --> this : #{j | (z j).2 = true} + #{a | ¬(z a).2 = true} = #univ
    simp only [Bool.not_eq_true, card_univ, Fintype.card_fin] at this
    --> this : #{j | (z j).2 = true} + #{x | (z x).2 = false} = N
    linarith [le true, le false]

/-- **The variational principle** for sharp numbers of both spins. -/
theorem HasSpins.variational (h : B.HasSpins c count ψ) (he : 0 < cellVolume e) {b : ℝ}
    (floor : IsFloor e n count b) (two : 2 ≤ count true + count false) :
    b * ‖ψ‖ ^ 2 ≤ B.energy e n c ψ := by
  obtain ⟨M, hM⟩ := Nat.exists_eq_add_of_le' two
  --> M : ℕ;  hM : count true + count false = M + 2
  rw [IsFloor, hM] at floor
  --> floor : ∀ (ψ : (Fin (M + 2) → Space) → ℝ), IsState (M + 2) (count true) ψ → b ≤ energy (potential e n) ψ
  have total : HasTotal c 1 (M + 2 : ℕ) ψ := by
    simpa only [weight_add, ← Nat.cast_add, hM] using (h true).add (h false)
  -- Add up the variational principle over the components in an orthonormal basis.
  let v := stdOrthonormalBasis ℂ E
  have hΨ (a) := h.isFermionic hc hM (v a)
  --> hΨ : ∀ (a : Fin (Module.finrank ℂ E)), IsFermionic (count true) fun z => ⟪v a, (remnant c B z) ψ⟫
  have compact (a) (σ : Fin (M + 2) → Bool) :=
    (B.hasCompactSupport_remnant c ψ σ).comp_left (inner_zero_right (𝕜 := ℂ) (v a))
  --> compact : ∀ (a : Fin (Module.finrank ℂ E)) (σ : Fin (M + 2) → Bool), HasCompactSupport (inner ℂ (v a) ∘ fun x => (remnant c B (withSpin σ x)) ψ)
  have terms (a σ) := integrable_energy_terms he n ((hΨ a).smooth σ) (compact a σ)
  --> terms : ∀ (a : Fin (Module.finrank ℂ E)) (σ : Fin (M + 2) → Bool), (∀ (i : Fin (M + 2)), Integrable (fun x => 1 / 2 * ∑ k, ‖(fderiv ℝ (fun x => ⟪v a, (remnant c B (withSpin σ x)) ψ⟫) x) (Pi.single i (EuclideanSpace.single k 1))‖ ^ 2) volume) ∧ Integrable (fun x => potential e n x * ‖⟪v a, (remnant c B (withSpin σ x)) ψ⟫‖ ^ 2) volume ∧ Integrable (fun x => ‖⟪v a, (remnant c B (withSpin σ x)) ψ⟫‖ ^ 2) volume
  have i₁ (a) : Integrable (spinSum (kineticDensity (N := M + 2) (⟪v a, B.remnant c · ψ⟫) 0)) :=
    integrable_finsetSum _ fun σ _ => by
      --> a : Fin (Module.finrank ℂ E);  σ : Fin (M + 2) → Bool;  x✝ : σ ∈ univ
      --> ⊢ Integrable (fun a_1 => kineticDensity (fun x => ⟪v a, (remnant c B x) ψ⟫) 0 (withSpin σ a_1)) volume
      simpa only [(hΨ a).kineticDensity_withSpin] using (terms a σ).1 0
  have mix {N} (χ) (x : Fin N → Space) :
      ∑ a, spinSum (‖⟪v a, B.remnant c · χ⟫‖ ^ 2) x = B.density c χ x :=
    sum_comm.trans (sum_congr rfl fun _ _ => v.sum_sq_norm_inner_right _)
  have kinetic (r) (x : Fin (M + 1) → Space) :
      ∑ a, spinSum (kineticDensity (⟪v a, B.remnant c · ψ⟫) 0) (vecCons r x) =
        1 / 2 * ∑ p : Bool × Fin 3,
          B.density c (field c (fun i => derivative p.2 (B.value i p.1) r) ψ) x := by
    simp only [spinSum_vecCons, kineticDensity_remnant, ← mix]
    --> ⊢ ∑ x_1, ∑ x_2, spinSum (fun z => 1 / 2 * ∑ k, ‖⟪v x_1, (remnant c B z) (((field c) fun i => derivative k (B.value i x_2) r) ψ)⟫‖ ^ 2) x = 1 / 2 * ∑ x_1, ∑ a, spinSum (fun x => ‖⟪v a, (remnant c B x) (((field c) fun i => derivative x_1.2 (B.value i x_1.1) r) ψ)⟫‖ ^ 2) x
    simp only [spinSum, ← mul_sum, Fintype.sum_prod_type, Fintype.sum_bool, Fin.sum_univ_three,
      sum_add_distrib]
  have key := sum_le_sum (s := univ) fun a _ => (hΨ a).variational he floor (compact a) 0
  --> key : ∑ i, b * ∫ (x : Fin (M + 2) → Space), spinSum (fun x => ‖⟪v i, (remnant c B x) ψ⟫‖ ^ 2) x ≤ ∑ i, ((↑(M + 2) * ∫ (x : Fin (M + 2) → Space), spinSum (kineticDensity (fun z => ⟪v i, (remnant c B z) ψ⟫) 0) x) + ∫ (x : Fin (M + 2) → Space), potential e n x * spinSum (fun x => ‖⟪v i, (remnant c B x) ψ⟫‖ ^ 2) x)
  rw [sum_add_distrib, ← mul_sum, ← mul_sum, ← integral_finsetSum _ fun a _ => i₁ a,
    ← integral_finsetSum _ fun a _ => by exact integrable_finsetSum _ fun σ _ => (terms a σ).2.2,
    ← integral_finsetSum _ fun a _ => by
      --> key : b * ∫ (a : Fin (M + 2) → Space), ∑ i, spinSum … a ≤ (↑(M + 2) * ∫ (a : Fin (M + 2) → Space), ∑ i, spinSum (kineticDensity (fun x => ⟪v i, (remnant c B x) ψ⟫) 0) a) + ∑ x, ∫ (x_1 : Fin (M + 2) → Space), potential e n x_1 * spinSum (fun x_2 => ‖⟪v x, (remnant c B x_2) ψ⟫‖ ^ 2) x_1
      --> a : Fin (Module.finrank ℂ E);  x✝ : a ∈ univ
      --> ⊢ Integrable (fun x => potential e n x * spinSum (fun x => ‖⟪v a, (remnant c B x) ψ⟫‖ ^ 2) x) volume
      simpa only [spinSum, mul_sum] using integrable_finsetSum _ fun σ _ => (terms a σ).2.1] at key
  -- Integrate out all but the first one or two electrons.
  --> key : b * ∫ (a : Fin (M + 2) → Space), ∑ i, spinSum … a ≤ (↑(M + 2) * ∫ (a : Fin (M + 2) → Space), ∑ i, spinSum (kineticDensity (fun x => ⟪v i, (remnant c B x) ψ⟫) 0) a) + ∫ (a : Fin (M + 2) → Space), ∑ i, potential e n a * spinSum … a
  have cont := B.continuous_density c ψ (N := M + 2)
  --> cont : Continuous (density c ψ B)
  have supp := B.hasCompactSupport_density c ψ (N := M + 2)
  --> supp : HasCompactSupport (density c ψ B)
  simp only [← mul_sum, mix] at key
  --> key : b * ∫ (a : Fin (M + 2) → Space), density c ψ B a ≤ … + ∫ (a : Fin (M + 2) → Space), potential e n a * density c ψ B a
  rw [integral_potential_mul_of_symmetric he cont supp fun π x => by
      --> π : Equiv.Perm (Fin (M + 2));  x : Fin (M + 2) → Space  ⊢ density c ψ B (x ∘ ⇑π) = density c ψ B x
      simp only [← mix, spinSum_comp_perm, (hΨ _).norm_comp_perm],
    B.integral_density hc total, volume_pi,
    integral_eq_integral_vecCons (integrable_finsetSum _ fun a _ => i₁ a),
    integral_eq_integral_vecCons₂ (integrable_one_div_norm_sub_apply_mul 0 1 cont supp),
    integral_eq_integral_vecCons
      (integrable_backgroundPotential_mul n he 0 (B.integrable_density c ψ))] at key
  simp only [← volume_pi, kinetic, density_vecCons, ← Fintype.sum_prod_type', Matrix.cons_val_zero,
    Matrix.cons_val_one, integral_const_mul,
    integral_finsetSum _ fun _ _ => B.integrable_density ..,
    B.integral_density hc (pred hc total _), B.integral_density hc (pred hc (pred hc total _) _),
    ← mul_sum, mul_left_comm _ (_ ! : ℝ)] at key
  -- The sums over spins go outside the integrals.
  have q := isQuadratic_field c ψ
  --> q : IsQuadratic fun x => ‖((field c) x) ψ‖ ^ 2
  have pair (p : Bool × Bool) (_ : p ∈ univ) :=
    (isBiquadratic_field c ψ).repels (B.isSchwartz_value p.1) (B.isSchwartz_value p.2)
  --> pair : ∀ p ∈ univ, Repels fun r r' => ‖((field c) fun x => B.value x p.2 r') (((field c) fun x => B.value x p.1 r) ψ)‖ ^ 2
  simp only [mul_sum, one_div_mul_eq_div] at key
  rw [integral_finsetSum _ fun p _ => (q.isCharge fun i => (B.isSchwartz_value ..).derivative _).1,
    integral_finsetSum _ fun σ _ => integrable_attraction he (q.isCharge (B.isSchwartz_value σ)).1,
    ← integral_prod _ (integrable_finsetSum _ pair), ← Measure.volume_eq_prod,
    integral_finsetSum _ pair] at key
  refine le_of_mul_le_mul_left ?_ (Nat.cast_pos.2 (M + 2).factorial_pos)
  --> ⊢ ↑(M + 2)! * (b * ‖ψ‖ ^ 2) ≤ ↑(M + 2)! * B.energy e n c ψ
  push_cast [Orbitals.energy, functional, repulsion, Nat.factorial_succ,
    Fintype.sum_prod_type] at key ⊢
  linear_combination key

end Orbitals

end Jellium.Cells

end

end Jellium.Upper.Cells.WaveFunctions

section Jellium.Upper.Cells.Spare

/-!
# Missing electrons do no harm

The problem fixes the number of electrons, but our trial states may have too few. Since electrons
can move in all of space, we put the missing ones far away, into wide *spare* orbitals. Each then
has almost no kinetic energy, and almost no repulsion. The background only attracts it.

So a lower bound on the energy also holds for states with fewer electrons of either spin
(`HasSpins.le_energy`).
-/

open MeasureTheory Finset Filter Jellium.Math Jellium.Fock TensorProduct
open scoped Shortcuts ComplexConjugate Topology Matrix

noncomputable section

namespace Jellium.Cells

/-- A normalised orbital that lies at least `1 / ε` beyond the radius `R`, and whose kinetic energy
is of the order `ε`. -/
structure Spare (R ε : ℝ) where
  shape : Space → ℂ
  radius : ℝ
  pos : 0 < ε
  schwartz : IsSchwartz shape
  norm : ∫ r, ‖shape r‖ ^ 2 = 1
  kinetic k : ∫ r, ‖derivative k shape r‖ ^ 2 ≤ ε
  support r : shape r ≠ 0 → R + ε⁻¹ ≤ ‖r‖ ∧ ‖r‖ ≤ radius

/-- There is always a spare orbital, since we can stretch and move any bump. -/
theorem nonempty_spare (R : ℝ) {ε : ℝ} (hε : 0 < ε) : Nonempty (Spare R ε) := by
  have pos : 0 < ∫ r, ‖cutoff r‖ ^ 2 :=
    integral_pos_of_integrable_nonneg_nonzero (x := 0) (isSchwartz_cutoff.continuous.norm.pow 2)
      isSchwartz_cutoff.integrable_sq (fun _ => sq_nonneg _) (by simp)
  set I := ∫ r, ‖cutoff r‖ ^ 2 with hI
  obtain ⟨t, ht, small⟩ : ∃ t > 0, ∀ k, t ^ 2 / I * ∫ r, ‖derivative k cutoff r‖ ^ 2 < ε :=
    (eventually_all.2 fun k =>
      ContinuousAt.eventually_lt (by fun_prop) continuousAt_const (by simpa)).exists_gt
  obtain ⟨a, ha⟩ := NormedSpace.exists_lt_norm ℝ Space (t * (R + ε⁻¹) + 2)
  --> a : Space;  ha : t * (R + ε⁻¹) + 2 < ‖a‖
  have stretch (f : Space → ℂ) : ∫ r, ‖f (t • r + a)‖ ^ 2 = (t ^ 3)⁻¹ * ∫ r, ‖f r‖ ^ 2 := by
    rw [← integral_add_right_eq_self (‖f ·‖ ^ 2) a]
    --> ⊢ ∫ (r : Space), ‖f (t • r + a)‖ ^ 2 = (t ^ 3)⁻¹ * ∫ (x : Space), ‖f (x + a)‖ ^ 2 ∂volume
    simpa using volume.integral_comp_smul_of_nonneg (fun r => ‖f (r + a)‖ ^ 2) t (hR := ht.le)
  have root : ‖(√(t ^ 3 / I) : ℂ)‖ ^ 2 = t ^ 3 / I := by
    rw [Complex.norm_of_nonneg (by positivity), Real.sq_sqrt (by positivity)]
  have compact : HasCompactSupport fun r => cutoff (t • r + a) :=
    (hasCompactSupport_cutoff.comp_homeomorph (.addRight a)).comp_smul ht.ne'
  refine ⟨_, (‖a‖ + 2) / t, hε,
    (isSchwartz_of_compact (by fun_prop) compact).const_mul √(t ^ 3 / I),
    ?_, fun k => (small k).le.trans_eq' ?_, fun r hr => ?_⟩
  --> ⊢ ∫ (r : Space), ‖↑√(t ^ 3 / I) * cutoff (t • r + a)‖ ^ 2 = 1
  · simp only [norm_mul, mul_pow, integral_const_mul, root, stretch, ← hI]
    --> ⊢ t ^ 3 / I * ((t ^ 3)⁻¹ * I) = 1
    field
  --> k : Fin 3
  --> ⊢ t ^ 2 / I * ∫ (r : Space), ‖derivative k cutoff r‖ ^ 2 = ∫ (r : Space), ‖derivative k (fun x => ↑√(t ^ 3 / I) * cutoff (t • x + a)) r‖ ^ 2
  · simp only [derivative_affine, norm_mul, mul_pow, integral_const_mul, root, stretch,
      Complex.norm_of_nonneg ht.le]
    --> ⊢ … = t ^ 3 / I * t ^ 2 * ((t ^ 3)⁻¹ * ∫ (r : Space), ‖derivative k cutoff r‖ ^ 2)
    field
  -- Its support is a ball around `-a / t`.
  --> r : Space;  hr : ↑√(t ^ 3 / I) * cutoff (t • r + a) ≠ 0  ⊢ R + ε⁻¹ ≤ ‖r‖ ∧ ‖r‖ ≤ (‖a‖ + 2) / t
  have := (abs_norm_sub_norm_le (t • r) (-a)).trans_lt
    (by simpa using norm_lt_of_cutoff (right_ne_zero_of_mul hr))
  --> this : |‖t • r‖ - ‖-a‖| < 2
  rw [norm_neg, norm_smul_of_nonneg ht.le, abs_lt] at this
  --> this : -2 < t * ‖r‖ - ‖a‖ ∧ t * ‖r‖ - ‖a‖ < 2
  exact ⟨le_of_mul_le_mul_left (by linarith) ht, (le_div_iff₀' ht).2 (by linarith)⟩

variable {κ E : Type} [NormedAddCommGroup E] [InnerProductSpace ℂ E] (c : κ → E →L[ℂ] E) (ψ : E)

/-- The annihilators with one more mode. -/
def withMode : Option κ → E ⊗[ℂ] FockSpace Unit →L[ℂ] E ⊗[ℂ] FockSpace Unit :=
  adjoin (·.elim 0 c) (.of fun k => k.elim 1 0)

/-- The state `ψ`, with an electron in the extra mode of `withMode`. -/
def withElectron : E ⊗[ℂ] FockSpace Unit := ψ ⊗ₜ (Cell.filled univ).state

/-- The density with the new electron, and a bound on the density of pairs. The new mode is
`none`. -/
theorem moments_withMode [Fintype κ] (f g : Option κ → ℂ) :
    ‖field (withMode c) f (withElectron ψ)‖ ^ 2 = ‖field c (f ·) ψ‖ ^ 2 + ‖ψ‖ ^ 2 * ‖f none‖ ^ 2 ∧
    ‖field (withMode c) g (field (withMode c) f (withElectron ψ))‖ ^ 2 ≤
      ‖field c (g ·) (field c (f ·) ψ)‖ ^ 2 +
        2 * (‖field c (f ·) ψ‖ ^ 2 * ‖g none‖ ^ 2 + ‖field c (g ·) ψ‖ ^ 2 * ‖f none‖ ^ 2) := by
  have old (f : Option κ → ℂ) (ψ) : field (·.elim 0 c) f ψ = field c (f ·) ψ := by
    simp [field_apply]
  have one := (Cell.filled (ι := Unit) univ).hasTotal.sum_norm_sq
  --> one : ∑ i, 1 i * ‖(annihilator i) (Cell.filled univ).state‖ ^ 2 = ↑(Cell.filled univ).count * ‖(Cell.filled univ).state‖ ^ 2
  have two := ((isCAR_annihilator (ι := Unit)).hasTotal (Cell.filled univ).hasTotal ()).sum_norm_sq
  --> two : ∑ i, 1 i * ‖(annihilator i) ((annihilator ()) (Cell.filled univ).state)‖ ^ 2 = (↑(Cell.filled univ).count - 1 ()) * ‖(annihilator ()) (Cell.filled univ).state‖ ^ 2
  simp only [Fintype.sum_unique, Pi.one_apply, one_mul, Cell.norm,
    show (Cell.filled (ι := Unit) univ).count = 1 from rfl] at one two
  --> one : ‖(annihilator default) (Cell.filled univ).state‖ ^ 2 = ↑1 * 1 ^ 2
  --> two : ‖(annihilator default) …‖ ^ 2 = (↑1 - 1) * …
  simp only [withMode, withElectron, norm_field_adjoin, moments_adjoin, old]
  grw [norm_sub_le, add_sq_le, norm_tmul, norm_tmul]
  simp only [Cell.remove, field_apply (ι := Unit), Fintype.sum_unique, map_smul, norm_smul, mul_pow,
    one, two]
  simp [Matrix.vecMul, dotProduct]

variable {c ψ} [FiniteDimensional ℂ E]

theorem hasTotal_withMode [Fintype κ] {w : Option κ → ℝ} {a : ℝ} (h : HasTotal c (w ·) a ψ) :
    HasTotal (withMode c) w (w none + a) (withElectron ψ) := by
  have one := (Cell.filled (ι := Unit) univ).hasTotal
  --> one : HasTotal annihilator 1 (↑(Cell.filled univ).count) (Cell.filled univ).state
  simp only [HasTotal, Fintype.sum_unique, Pi.one_apply, Nat.cast_one, Complex.ofReal_one, one_smul,
    show (Cell.filled (ι := Unit) univ).count = 1 from rfl] at one h
  --> one : (star (annihilator default)) ((annihilator default) (Cell.filled univ).state) = (Cell.filled univ).state
  --> h : ∑ x, ↑(w (some x)) • (star (c x)) ((c x) ψ) = ↑a • ψ
  simp only [HasTotal, withMode, withElectron, adjoin_tmul, map_add, star_adjoin_tmul]
  simp [field, Fintype.linearCombination_apply, -Complex.coe_smul, -univ_unique, one, smul_tmul',
    Fintype.sum_unique, ← sum_tmul, h, add_smul]

variable [DecidableEq κ]

theorem isCAR_withMode (hc : IsCAR c) : IsCAR (withMode c) := by
  have : Anticommute (Option.elim · 0 c) (.diagonal (·.elim 0 1)) := by
    constructor <;> rintro (_ | i) (_ | j) ψ <;> simp [hc.anticomm_star, Matrix.diagonal, eq_comm]
    --> i j : κ;  ψ : E  ⊢ (c i) ((c j) ψ) = -(c j) ((c i) ψ)
    exact hc.anticomm ..
  refine Anticommute.isCAR ?_
  --> ⊢ Anticommute (withMode c) 1
  convert! this.adjoin (.of fun k => k.elim (1 : Unit → ℂ) 0)
  --> ⊢ 1 = (Matrix.diagonal fun x => x.elim 0 1) + (Matrix.of fun k => k.elim 1 0) * (Matrix.of fun k => k.elim 1 0)ᴴ
  ext (_ | i) (_ | j) <;> simp [Matrix.mul_apply, Matrix.one_apply, Matrix.diagonal]

namespace Orbitals

variable (B : Orbitals κ) {ε : ℝ} (S : Spare B.radius ε) (spin : Bool)

/-- The orbitals together with a spare one. -/
def withSpare : Orbitals (Option κ) where
  spin k := k.elim spin B.spin
  shape k := k.elim S.shape B.shape
  radius := max B.radius S.radius
  schwartz := Option.rec S.schwartz B.schwartz
  vanish k r := by have := S.support r; have := (B.vanish · r); /-> this✝ : S.shape r ≠ 0 → B.radius + ε⁻¹ ≤ ‖r‖ ∧ ‖r‖ ≤ S.radius;  this : ∀ (x : κ), B.radius < ‖r‖ → B.shape x r = 0  ⊢ max B.radius S.radius < ‖r‖ → k.elim S.shape B.shape r = 0 -/ cases k <;> dsimp <;> grind
  orthonormal := by
    --> ⊢ ∀ (j k : Option κ), j.elim spin B.spin = k.elim spin B.spin → ∫ (r : Space), (starRingEnd ℂ) (j.elim S.shape B.shape r) * k.elim S.shape B.shape r = if j = k then 1 else 0
    have apart (k r) : S.shape r = 0 ∨ B.shape k r = 0 :=
      or_iff_not_imp_left.2 fun h => B.vanish k r (by linarith [(S.support r h).1, inv_pos.2 S.pos])
    rintro (_ | j) (_ | k) h
    --> h : none.elim spin B.spin = none.elim spin B.spin
    --> ⊢ ∫ (r : Space), (starRingEnd ℂ) (none.elim S.shape B.shape r) * none.elim S.shape B.shape r = if none = none then 1 else 0
    · simp only [Option.elim, Complex.conj_mul', ite_true]
      --> ⊢ ∫ (r : Space), ↑‖S.shape r‖ ^ 2 = 1
      exact mod_cast S.norm
    --> k : κ;  h : none.elim spin B.spin = (some k).elim spin B.spin
    --> ⊢ ∫ (r : Space), (starRingEnd ℂ) (none.elim S.shape B.shape r) * (some k).elim S.shape B.shape r = if none = some k then 1 else 0
    · exact integral_eq_zero_of_ae (.of_forall fun r => by simpa using apart k r)
    --> j : κ;  h : (some j).elim spin B.spin = none.elim spin B.spin
    --> ⊢ ∫ (r : Space), (starRingEnd ℂ) ((some j).elim S.shape B.shape r) * none.elim S.shape B.shape r = if some j = none then 1 else 0
    · exact integral_eq_zero_of_ae (.of_forall fun r => by simpa using (apart j r).symm)
    --> j k : κ;  h : (some j).elim spin B.spin = (some k).elim spin B.spin
    --> ⊢ ∫ (r : Space), (starRingEnd ℂ) ((some j).elim S.shape B.shape r) * (some k).elim S.shape B.shape r = if some j = some k then 1 else 0
    · simpa using B.orthonormal j k h

variable [Fintype κ] {e : Fin 3 → Space} {n : ℕ} (he : 0 < cellVolume e)
include he

variable (c ψ) in
omit [FiniteDimensional ℂ E] in
/-- An electron in a spare orbital costs at most a multiple of `ε`. -/
theorem energy_withSpare :
    (B.withSpare S spin).energy e n (withMode c) (withElectron ψ) ≤
      B.energy e n c ψ + ε * (3 * ‖ψ‖ ^ 2 + 4 * ∑ σ, ∫ r, ‖field c (B.value · σ r) ψ‖ ^ 2) := by
  set B' := B.withSpare S spin
  --> ⊢ B'.energy e n (withMode c) (withElectron ψ) ≤ …
  let ρ (σ r) := ‖field c (B.value · σ r) ψ‖ ^ 2
  have old (k) : B'.value (some k) = B.value k := rfl
  have new (σ) : B'.value none σ = S.shape ∨ B'.value none σ = fun _ => 0 := ite_eq_or_eq ..
  --> new : ∀ (σ : Bool), B'.value none σ = S.shape ∨ B'.value none σ = fun x => 0
  have hρ (σ) : Integrable (ρ σ) := ((isQuadratic_field c ψ).isCharge (B.isSchwartz_value σ)).1
  have kinetic (σ k) :
      ∫ r, ‖field (withMode c) (fun i => derivative k (B'.value i σ) r) (withElectron ψ)‖ ^ 2 ≤
        (∫ r, ‖field c (fun i => derivative k (B.value i σ) r) ψ‖ ^ 2) + ‖ψ‖ ^ 2 * ε := by
    simp only [(moments_withMode c ψ _ 0).1, old]
    --> ⊢ ∫ (r : Space), ‖((field c) fun x => derivative k (B.value x σ) r) ψ‖ ^ 2 + ‖ψ‖ ^ 2 * ‖derivative k (B'.value none σ) r‖ ^ 2 ≤ …
    rw [integral_add
      ((isQuadratic_field c ψ).isCharge fun i => (B.isSchwartz_value σ i).derivative k).1
      (((B'.isSchwartz_value ..).derivative k).integrable_sq.const_mul _), integral_const_mul]
    --> ⊢ (∫ (a : Space), ‖((field c) fun x => derivative k (B.value x σ) a) ψ‖ ^ 2) + ‖ψ‖ ^ 2 * ∫ (a : Space), ‖derivative k (B'.value none σ) a‖ ^ 2 ≤ …
    obtain h | h := new σ <;> rw [h] <;> gcongr
    --> h : B'.value none σ = S.shape  ⊢ ∫ (a : Space), ‖derivative k S.shape a‖ ^ 2 ≤ ε
    exacts [S.kinetic k, by simp [derivative, S.pos.le]]
  have attraction (σ) := integral_mono (integrable_attraction (n := n) he (hρ σ))
    (integrable_attraction he
      ((isQuadratic_field (withMode c) (withElectron ψ)).isCharge (B'.isSchwartz_value σ)).1)
    fun r => mul_le_mul_of_nonneg_left
      ((moments_withMode c ψ _ 0).1.ge.trans' (le_add_of_nonneg_right (by positivity)))
      (backgroundPotential_nonneg e n r)
  -- It is at least `1 / ε` away from all the others.
  --> attraction : ∀ (σ : Bool), ∫ (x : Space), backgroundPotential e n x * ρ σ x ≤ ∫ (x : Space), backgroundPotential e n x * ‖((field (withMode c)) fun x_1 => B'.value x_1 σ x) (withElectron ψ)‖ ^ 2
  have far (σ τ r r') :
      ρ σ r * ‖B'.value none τ r'‖ ^ 2 / ‖r - r'‖ ≤ ε * (ρ σ r * ‖S.shape r'‖ ^ 2) := by
    have := S.pos
    --> this : 0 < ε
    obtain h | h := (new τ).symm <;> rw [h]
    --> h : B'.value none τ = fun x => 0
    --> ⊢ ρ σ r * ‖(fun x => 0) r'‖ ^ 2 / ‖r - r'‖ ≤ ε * (ρ σ r * ‖S.shape r'‖ ^ 2)
    · simp; /-> ⊢ 0 ≤ ε * (ρ σ r * ‖S.shape r'‖ ^ 2) -/ positivity
    --> h : B'.value none τ = S.shape  ⊢ ρ σ r * ‖S.shape r'‖ ^ 2 / ‖r - r'‖ ≤ ε * (ρ σ r * ‖S.shape r'‖ ^ 2)
    by_cases! hr : B.radius < ‖r‖
    --> hr : B.radius < ‖r‖
    · simp [ρ, field_apply, B.value_eq_zero _ _ hr]
    --> hr : ‖r‖ ≤ B.radius
    by_cases hr' : S.shape r' = 0
    --> hr' : S.shape r' = 0
    · simp [hr']
    --> hr' : ¬S.shape r' = 0
    grw [← show ε⁻¹ ≤ ‖r - r'‖ by linarith [(S.support r' hr').1, norm_le_insert r r'],
      div_inv_eq_mul, mul_comm]
  -- That bounds the repulsion.
  have pair (σ τ) : repulsion (fun r r' => ‖field (withMode c) (B'.value · τ r')
        (field (withMode c) (B'.value · σ r) (withElectron ψ))‖ ^ 2) ≤
      repulsion (fun r r' => ‖field c (B.value · τ r') (field c (B.value · σ r) ψ)‖ ^ 2) +
        2 * ε * ((∫ r, ρ σ r) + ∫ r, ρ τ r) := by
    have i₀ := (isBiquadratic_field c ψ).repels (B.isSchwartz_value σ) (B.isSchwartz_value τ)
    --> i₀ : Repels fun r r' => ‖((field c) fun x => B.value x τ r') (((field c) fun x => B.value x σ r) ψ)‖ ^ 2
    have i₁ := (hρ σ).mul_prod S.schwartz.integrable_sq
    --> i₁ : Integrable (fun z => ρ σ z.1 * ‖S.shape z.2‖ ^ 2) (volume.prod volume)
    have i₂ := S.schwartz.integrable_sq.mul_prod (hρ τ)
    --> i₂ : Integrable (fun z => ‖S.shape z.1‖ ^ 2 * ρ τ z.2) (volume.prod volume)
    have i₃ := (i₁.fun_add i₂).const_mul (2 * ε)
    --> i₃ : Integrable (fun x => 2 * ε * (ρ σ x.1 * ‖S.shape x.2‖ ^ 2 + ‖S.shape x.1‖ ^ 2 * ρ τ x.2)) (volume.prod volume)
    refine (integral_mono_of_nonneg (.of_forall fun _ => by positivity) (i₀.fun_add i₃)
      (.of_forall fun p => ?_)).trans_eq ?_
    --> p : Space × Space
    --> ⊢ (fun r r' => …) p.1 p.2 / ‖p.1 - p.2‖ ≤ (fun i => (fun r r' => …) i.1 i.2 / ‖i.1 - i.2‖ + 2 * ε * (ρ σ i.1 * ‖S.shape i.2‖ ^ 2 + ‖S.shape i.1‖ ^ 2 * ρ τ i.2)) p
    · dsimp only
      --> ⊢ ‖((field (withMode c)) fun x => B'.value x τ p.2) (((field (withMode c)) fun x => B'.value x σ p.1) (withElectron ψ))‖ ^ 2 / ‖p.1 - p.2‖ ≤ ‖((field c) fun x => B.value x τ p.2) (((field c) fun x => B.value x σ p.1) ψ)‖ ^ 2 / ‖p.1 - p.2‖ + 2 * ε * (ρ σ p.1 * ‖S.shape p.2‖ ^ 2 + ‖S.shape p.1‖ ^ 2 * ρ τ p.2)
      grw [(moments_withMode c ψ _ _).2]
      --> ⊢ (‖((field c) fun x => B'.value (some x) τ p.2) (((field c) fun x => B'.value (some x) σ p.1) ψ)‖ ^ 2 + 2 * (‖((field c) fun x => B'.value (some x) σ p.1) ψ‖ ^ 2 * ‖B'.value none τ p.2‖ ^ 2 + ‖((field c) fun x => B'.value (some x) τ p.2) ψ‖ ^ 2 * ‖B'.value none σ p.1‖ ^ 2)) / ‖p.1 - p.2‖ ≤ …
      simp only [old]
      --> ⊢ (… + 2 * (‖((field c) fun x => B.value x σ p.1) ψ‖ ^ 2 * ‖B'.value none τ p.2‖ ^ 2 + ‖((field c) fun x => B.value x τ p.2) ψ‖ ^ 2 * ‖B'.value none σ p.1‖ ^ 2)) / ‖p.1 - p.2‖ ≤ ‖((field c) fun x => B.value x τ p.2) (((field c) fun x => B.value x σ p.1) ψ)‖ ^ 2 / ‖p.1 - p.2‖ + …
      have back := norm_sub_rev p.2 p.1 ▸ far τ σ p.2 p.1
      --> back : ρ τ p.2 * ‖B'.value none σ p.1‖ ^ 2 / ‖p.1 - p.2‖ ≤ ε * (ρ τ p.2 * ‖S.shape p.1‖ ^ 2)
      linear_combination 2 * far σ τ p.1 p.2 + 2 * back
    --> ⊢ ∫ (a : Space × Space), (fun r r' => …) a.1 a.2 / ‖a.1 - a.2‖ + 2 * ε * (ρ σ a.1 * ‖S.shape a.2‖ ^ 2 + ‖S.shape a.1‖ ^ 2 * ρ τ a.2) = (repulsion fun r r' => ‖((field c) fun x => B.value x τ r') (((field c) fun x => B.value x σ r) ψ)‖ ^ 2) + …
    rw [integral_add i₀ i₃, integral_const_mul, repulsion, Measure.volume_eq_prod,
      integral_add i₁ i₂, integral_prod_mul _ (‖S.shape ·‖ ^ 2),
      integral_prod_mul (‖S.shape ·‖ ^ 2), S.norm, mul_one, one_mul]
  simp only [Orbitals.energy, functional]
  grw [kinetic, pair, ← attraction, withElectron, norm_tmul, Cell.norm]
  simp only [Fintype.sum_bool, Fin.sum_univ_three]
  linear_combination

/-- **The variational principle** holds with too few electrons. -/
theorem HasSpins.le_energy {B : Orbitals κ} {count target : Bool → ℕ} (h : B.HasSpins c count ψ)
    (hc : IsCAR c) {b : ℝ} (floor : IsFloor e n target b) (two : 2 ≤ target true + target false)
    (le : count ≤ target) : b * ‖ψ‖ ^ 2 ≤ B.energy e n c ψ := by
  induction hd : ∑ σ, (target σ - count σ) using Nat.strong_induction_on generalizing κ E count with
  | _ d ih =>
    --> d : ℕ
    --> ih : ∀ m < d, ∀ {κ E : Type} [inst : NormedAddCommGroup E] [inst_1 : InnerProductSpace ℂ E] {c : κ → E →L[ℂ] E} {ψ : E} [inst_2 : FiniteDimensional ℂ E] [inst_3 : DecidableEq κ] [inst_4 : Fintype κ] {B : Orbitals κ} {count : Bool → ℕ}, HasSpins c B count ψ → IsCAR c → count ≤ target → ∑ σ, (target σ - count σ) = m → b * ‖ψ‖ ^ 2 ≤ B.energy e n c ψ
    --> hd : ∑ σ, (target σ - count σ) = d
    obtain rfl | lt := le.eq_or_lt
    --> floor : IsFloor e n count b;  two : 2 ≤ count true + count false
    --> ih : ∀ m < d, ∀ {κ E : Type} [inst : NormedAddCommGroup E] [inst_1 : InnerProductSpace ℂ E] {c : κ → E →L[ℂ] E} {ψ : E} [inst_2 : FiniteDimensional ℂ E] [inst_3 : DecidableEq κ] [inst_4 : Fintype κ] {B : Orbitals κ} {count_1 : Bool → ℕ}, HasSpins c B count_1 ψ → IsCAR c → count_1 ≤ count → ∑ σ, (count σ - count_1 σ) = m → b * ‖ψ‖ ^ 2 ≤ B.energy e n c ψ
    --> le : count ≤ count;  hd : ∑ σ, (count σ - count σ) = d
    · exact h.variational hc he floor two
    -- Add an electron of a spin that lacks one, and let its cost tend to zero.
    --> lt : count < target
    obtain ⟨-, σ, hσ⟩ := Pi.lt_def.1 lt
    --> σ : Bool;  hσ : count σ < target σ
    let S {ε} (hε : 0 < ε) := (nonempty_spare B.radius hε).some
    refine (le_of_forall_pos fun ε hε =>
      (B.energy_withSpare c ψ (S hε) σ he (n := n)).trans' ?_).trans_eq (by simp)
    --> ε : ℝ;  hε : ε > 0  ⊢ b * ‖ψ‖ ^ 2 ≤ (B.withSpare (S hε) σ).energy e n (withMode c) (withElectron ψ)
    simpa only [withElectron, norm_tmul, Cell.norm, mul_one] using
      ih _ (by cases σ <;> simp [← hd] <;> omega) (B := B.withSpare (S hε) σ)
        (count := fun τ => (if σ = τ then 1 else 0) + count τ)
        (fun τ => (hasTotal_withMode (h τ)).congr (by push_cast; /-> τ : Bool  ⊢ (B.withSpare (S hε) σ).weight τ none + ↑(count τ) = (if σ = τ then 1 else 0) + ↑(count τ) -/ rfl))
        (isCAR_withMode hc) (fun τ => by have := le τ; grind) rfl

end Orbitals

end Jellium.Cells

end

end Jellium.Upper.Cells.Spare

section Jellium.Upper.Cells.Sectors

/-!
# States whose number of electrons fluctuates

A *sector* has sharp numbers of electrons of both spins. The energy doesn't mix the sectors, so we
can treat them one by one. Those with too few electrons obey the lower bound anyway, by
`Spare.lean`. Those with too many are unlikely, by Chebyshev's inequality, and can't lower the
energy by much, since jellium is stable.

Hence the variational principle holds for every state of Fock space, if we add a *penalty* that is
proportional to the variances of the two numbers (`Orbitals.le_penalised`).
-/

open MeasureTheory Finset Jellium.Math Jellium.Fock
open scoped Shortcuts ComplexInnerProductSpace Real

noncomputable section

namespace Jellium.Cells

variable {e : Fin 3 → Space} {n : ℕ} {b : ℝ} {count target : Bool → ℕ} {m : Bool → ℝ}

/-- A crude bound on the binding energy of an electron. -/
def binding (e : Fin 3 → Space) : ℝ := 1 / √π + π / cellVolume e

theorem binding_pos (he : 0 < cellVolume e) : 0 < binding e := by unfold binding; /-> ⊢ 0 < 1 / √π + π / cellVolume e -/ positivity

/-- **Jellium is stable** for any number of electrons, since Onsager's lemma needs no neutrality. -/
theorem isFloor_binding (he : 0 < cellVolume e) (n count) :
    IsFloor e n count (-(binding e * (count true + count false))) := fun ψ hψ => by
  --> ⊢ -(binding e * (↑(count true) + ↑(count false))) ≤ energy (potential e n) ψ
  have ρ := (one_div_pos.2 he).le
  --> ρ : 0 ≤ 1 / cellVolume e
  have := (energyAtMost_region (n := n) he hψ le_rfl).kinetic_add_le hψ (F := 0)
    (c := binding e * (count true + count false)) (by simp) fun x hx => by
      --> x : Fin (count true + count false) → Space;  hx : Function.Injective x
      --> ⊢ 0 x ≤ netEnergy (screened 0) (1 / cellVolume e) (region e n) x + binding e * (↑(count true) + ↑(count false))
      have := (neg_mul_integral_le_netEnergy (integrable_screened one_pos)
        (coulombPart_nonneg _) ρ _ x).trans
        (netEnergy_screened_le le_rfl one_pos ρ (volume_region_ne_top e n) hx)
      --> this : -(1 / cellVolume e * (↑(count true + count false) * ∫ (y : Space), screened 1 y)) ≤ netEnergy (screened 0) (1 / cellVolume e) (region e n) x + ↑(count true + count false) * ((1 - 0) / √π)
      push_cast [integral_screened one_pos, binding, Pi.zero_apply] at this ⊢
      --> this : -(1 / cellVolume e * ((↑(count true) + ↑(count false)) * (π / 1 ^ 2))) ≤ … + (↑(count true) + ↑(count false)) * ((1 - 0) / √π)
      --> ⊢ 0 ≤ … + (1 / √π + π / cellVolume e) * (↑(count true) + ↑(count false))
      linear_combination this
  --> this : kinetic ψ + ∫ (x : Fin (count true + count false) → Space), 0 x * ψ x ^ 2 ≤ energy (potential e n) ψ + binding e * (↑(count true) + ↑(count false))
  simp only [Pi.zero_apply, zero_mul, integral_zero] at this
  --> this : kinetic ψ + 0 ≤ energy (potential e n) ψ + binding e * (↑(count true) + ↑(count false))
  linarith [zero_le_kinetic ψ]

/-- What we pay for fluctuations, if the numbers of both spins have the means `m` and the variances
`v`, and if `b` bounds the energy for the numbers `target`. The sum is Chebyshev's bound on the
chance of too many electrons. -/
def penalty (e : Fin 3 → Space) (target : Bool → ℕ) (b : ℝ) (m v : Bool → ℝ) : ℝ :=
  (|b| + binding e * (target true + target false + 2)) * ∑ σ, v σ / (target σ + 1 - m σ) ^ 2

namespace Orbitals

variable {κ E : Type} [Fintype κ] [DecidableEq κ] [NormedAddCommGroup E] [InnerProductSpace ℂ E]
  (B : Orbitals κ) (c : κ → E →L[ℂ] E) (σ : Bool)

/-- The mean number of electrons with spin `σ`. -/
def number (ψ : E) : ℝ := ∑ i, B.weight σ i * ‖c i ψ‖ ^ 2

/-- The mean of `(N - m) ^ 2`, where `N` is the number of electrons with spin `σ`. -/
def spread (m : ℝ) (ψ : E) : ℝ :=
  ∑ i, B.weight σ i * B.number c σ (c i ψ) + (1 - 2 * m) * B.number c σ ψ + m ^ 2 * ‖ψ‖ ^ 2

variable [FiniteDimensional ℂ E] {B c} {ψ : E}

/-- Pythagoras's theorem, for states with different numbers. -/
theorem norm_sum_sq {χ : (Bool → ℕ) → E} {total : (Bool → ℕ) → Bool → ℝ} (s)
    (h : ∀ k σ, HasTotal c (B.weight σ) (total k σ) (χ k))
    (inj : total.Injective := by simp [Function.Injective, funext_iff]) :
    ‖∑ k ∈ s, χ k‖ ^ 2 = ∑ k ∈ s, ‖χ k‖ ^ 2 := by
  apply Complex.ofReal_injective
  --> ⊢ ↑(‖∑ k ∈ s, χ k‖ ^ 2) = ↑(∑ k ∈ s, ‖χ k‖ ^ 2)
  push_cast [norm_sq_eq_inner, inner_sum, sum_inner]
  --> ⊢ ∑ x ∈ s, ∑ i ∈ s, ⟪χ i, χ x⟫ = ∑ x ∈ s, ⟪χ x, χ x⟫
  exact sum_congr rfl fun k hk => sum_eq_single_of_mem k hk fun l _ ne =>
    by_contra fun hi => ne (inj (funext fun σ => (h l σ).eq_of_inner (h k σ) hi))

variable (hc : IsCAR c)
include hc

/-- Every state is a sum of states with sharp numbers. -/
theorem exists_sectors (B : Orbitals κ) (ψ : E) :
    ∃ χ : (Bool → ℕ) →₀ E, (∀ k, B.HasSpins c k (χ k)) ∧ ∑ k ∈ χ.support, χ k = ψ := by
  let V (k : Bool → ℕ) := ⨅ σ, sector c (B.weight σ) (k σ)
  have mem {k ψ} : ψ ∈ V k ↔ B.HasSpins c k ψ := Submodule.mem_iInf _
  have create (j) : ⨆ k, V k ≤ (⨆ k, V k).comap (star (c j)).toLinearMap := iSup_le fun k ψ h =>
    Submodule.mem_iSup_of_mem (fun σ => k σ + if B.spin j = σ then 1 else 0)
      (mem.2 fun σ => (hc.hasTotal_star (mem.1 h σ) j).congr (by simp [weight]))
  suffices ∀ (s : Finset κ) ψ, (∀ i ∉ s, c i ψ = 0) → ψ ∈ ⨆ k, V k by
    --> this : ∀ (s : Finset κ) (ψ : E), (∀ i ∉ s, (c i) ψ = 0) → ψ ∈ ⨆ k, V k
    simpa only [Submodule.mem_iSup_iff_exists_finsupp, mem] using! this univ ψ (by simp)
  -- One mode after another is either empty or full.
  refine Finset.induction
    (fun ψ h => Submodule.mem_iSup_of_mem 0 (mem.2 fun σ => by simp [HasTotal, h]))
    fun j s _ ih ψ h => ?_
  --> j : κ;  s : Finset κ;  x✝ : j ∉ s;  ih : ∀ (ψ : E), (∀ i ∉ s, (c i) ψ = 0) → ψ ∈ ⨆ k, V k
  --> h : ∀ i ∉ insert j s, (c i) ψ = 0
  have twice (χ) : c j (c j χ) = 0 := by
    linear_combination (norm := module) (2⁻¹ : ℂ) • hc.anticomm j j χ
  rw [show ψ = c j (star (c j) ψ) + star (c j) (c j ψ) by simp [hc.anticomm_star]]
  --> ⊢ (c j) ((star (c j)) ψ) + (star (c j)) ((c j) ψ) ∈ ⨆ k, V k
  refine add_mem (ih _ ?_) (create j (ih _ ?_)) <;> intro i hi <;> obtain rfl | ne := eq_or_ne j i
  --> hi : j ∉ s  ⊢ (c j) ((c j) ((star (c j)) ψ)) = 0
  exacts [twice _, by rw [hc.anticomm, hc.apply_star, h i (by grind)]; simp [ne], twice _,
    by rw [hc.anticomm, h i (by grind)]; /-> i : κ;  hi : i ∉ s;  ne : j ≠ i  ⊢ -(c j) 0 = 0 -/ simp]

theorem HasSpins.spread_eq (h : B.HasSpins c count ψ) (m : ℝ) :
    B.spread c σ m ψ = (count σ - m) ^ 2 * ‖ψ‖ ^ 2 := by
  have (i : κ) (x : ℝ) : B.weight σ i * ((count σ - B.weight σ i) * x) =
      (count σ - 1) * (B.weight σ i * x) := by unfold weight; /-> ⊢ (if B.spin i = σ then 1 else 0) * ((↑(count σ) - if B.spin i = σ then 1 else 0) * x) = (↑(count σ) - 1) * ((if B.spin i = σ then 1 else 0) * x) -/ split <;> simp
  simp only [spread, number, (hc.hasTotal (h σ) _).sum_norm_sq, this, ← mul_sum, (h σ).sum_norm_sq]
  --> ⊢ (↑(count σ) - 1) * (↑(count σ) * ‖ψ‖ ^ 2) + (1 - 2 * m) * (↑(count σ) * ‖ψ‖ ^ 2) + m ^ 2 * ‖ψ‖ ^ 2 = (↑(count σ) - m) ^ 2 * ‖ψ‖ ^ 2
  ring

variable (he : 0 < cellVolume e)
include he

/-- The energy and the spread are sums over the sectors. -/
theorem energy_sum {χ : (Bool → ℕ) → E} (h : ∀ k, B.HasSpins c k (χ k)) (s) :
    B.energy e n c (∑ k ∈ s, χ k) = ∑ k ∈ s, B.energy e n c (χ k) ∧
    ∀ σ m, B.spread c σ m (∑ k ∈ s, χ k) = ∑ k ∈ s, B.spread c σ m (χ k) := by
  have step (D : (Space → ℂ) → ℂ) (hD : (D fun _ => 0) = 0) (τ) {σ a ψ}
      (h : HasTotal c (B.weight σ) a ψ) :=
    hc.hasTotal_field h (f := fun i => D (B.value i τ)) (b := if τ = σ then 1 else 0)
      fun i => by by_cases B.spin i = τ <;> simp [value, weight, *]
  --> step : ∀ (D : (Space → ℂ) → ℂ), (D fun x => 0) = 0 → ∀ (τ : Bool) {σ : Bool} {a : ℝ} {ψ : E}, HasTotal c (B.weight σ) a ψ → HasTotal c (B.weight σ) (a - if τ = σ then 1 else 0) (((field c) fun i => D (B.value i τ)) ψ)
  refine ⟨?_, fun σ m => ?_⟩
  --> ⊢ B.energy e n c (∑ k ∈ s, χ k) = ∑ k ∈ s, B.energy e n c (χ k)
  · have kinetic (σ j r) :=
      norm_sum_sq s (step (derivative j · r) (by simp [derivative]) σ <| h · ·)
    --> kinetic : ∀ (σ : Bool) (j : Fin 3) (r : Space), ‖∑ k ∈ s, ((field c) fun i => derivative j (B.value i σ) r) (χ k)‖ ^ 2 = ∑ k ∈ s, ‖((field c) fun i => derivative j (B.value i σ) r) (χ k)‖ ^ 2
    have one (σ r) := norm_sum_sq s (step (· r) rfl σ <| h · ·)
    --> one : ∀ (σ : Bool) (r : Space), ‖∑ k ∈ s, ((field c) fun i => B.value i σ r) (χ k)‖ ^ 2 = ∑ k ∈ s, ‖((field c) fun i => B.value i σ r) (χ k)‖ ^ 2
    have two (σ τ r r') := norm_sum_sq s (step (· r') rfl τ <| step (· r) rfl σ <| h · ·)
    --> two : ∀ (σ τ : Bool) (r r' : Space), ‖∑ k ∈ s, ((field c) fun i => B.value i τ r') (((field c) fun i => B.value i σ r) (χ k))‖ ^ 2 = ∑ k ∈ s, ‖((field c) fun i => B.value i τ r') (((field c) fun i => B.value i σ r) (χ k))‖ ^ 2
    have q (k) := isQuadratic_field c (χ k)
    --> q : ∀ (k : Bool → ℕ), IsQuadratic fun x => ‖((field c) x) (χ k)‖ ^ 2
    have u := B.isSchwartz_value
    --> u : ∀ (σ : Bool) (k : κ), IsSchwartz (B.value k σ)
    simp only [Orbitals.energy, functional, repulsion, map_sum, kinetic, one, two, norm_sum_sq s h,
      mul_sum, sum_div, sum_add_distrib, sum_sub_distrib, Fintype.sum_bool, Fin.sum_univ_three,
      add_div, integral_finsetSum s fun k _ => ((q k).isCharge fun i => (u _ i).derivative _).1,
      integral_finsetSum s fun k _ => integrable_attraction he ((q k).isCharge (u _)).1,
      integral_finsetSum s fun k _ => (isBiquadratic_field c (χ k)).repels (u _) (u _)]
  -- The same, for single modes.
  --> σ : Bool;  m : ℝ
  have one (i) := norm_sum_sq s fun k σ => hc.hasTotal (h k σ) i
  --> one : ∀ (i : κ), ‖∑ k ∈ s, (c i) (χ k)‖ ^ 2 = ∑ k ∈ s, ‖(c i) (χ k)‖ ^ 2
  have two (i j) := norm_sum_sq s fun k σ => hc.hasTotal (hc.hasTotal (h k σ) i) j
  --> two : ∀ (i j : κ), ‖∑ k ∈ s, (c j) ((c i) (χ k))‖ ^ 2 = ∑ k ∈ s, ‖(c j) ((c i) (χ k))‖ ^ 2
  simp only [spread, number, map_sum, one, two, norm_sum_sq s h, mul_sum, sum_add_distrib,
    sum_comm (s := (univ : Finset κ)) (t := s)]

variable (floor : IsFloor e n target b) (two : 2 ≤ target true + target false)
  (hm : ∀ σ, m σ ∈ Set.Ico 0 (target σ + 1 : ℝ))
include floor two hm

/-- The variational principle in one sector. If that has too many electrons, then the penalty
exceeds their binding energy. -/
theorem HasSpins.le_penalised (h : B.HasSpins c count ψ) :
    b * ‖ψ‖ ^ 2 ≤ B.energy e n c ψ + penalty e target b m fun σ => B.spread c σ (m σ) ψ := by
  have := binding_pos he
  --> this : 0 < binding e
  simp only [penalty, h.spread_eq _ hc, mul_div_right_comm, ← sum_mul, ← div_pow]
  --> ⊢ b * ‖ψ‖ ^ 2 ≤ B.energy e n c ψ + (|b| + binding e * (↑(target true) + ↑(target false) + 2)) * ((∑ i, ((↑(count i) - m i) / (↑(target i) + 1 - m i)) ^ 2) * ‖ψ‖ ^ 2)
  by_cases! le : ∀ σ, count σ ≤ target σ
  --> le : ∀ (σ : Bool), count σ ≤ target σ
  · exact le_add_of_le_of_nonneg (h.le_energy he hc floor two le) (by positivity)
  -- Chebyshev's sum is at least `1`, and grows faster than the number of either spin.
  --> le : ∃ σ, target σ < count σ
  set X := ∑ σ, ((count σ - m σ) / (target σ + 1 - m σ)) ^ 2 with hX
  --> ⊢ b * ‖ψ‖ ^ 2 ≤ B.energy e n c ψ + (|b| + binding e * (↑(target true) + ↑(target false) + 2)) * (X * ‖ψ‖ ^ 2)
  have large (σ) (lt : target σ < count σ) : 1 ≤ X ∧ count σ ≤ (target σ + 1) * X := by
    have gap := sub_pos.2 (hm σ).2
    --> gap : 0 < ↑(target σ) + 1 - m σ
    have one := (one_le_div gap).2 (sub_le_sub_right (b := (count σ : ℝ)) (mod_cast lt) _)
    --> one : 1 ≤ (↑(count σ) - m σ) / (↑(target σ) + 1 - m σ)
    have le : _ ≤ X := (le_self_pow₀ one two_ne_zero).trans (by cases σ <;> simp [hX, sq_nonneg])
    --> le : (↑(count σ) - m σ) / (↑(target σ) + 1 - m σ) ≤ X
    exact ⟨one.trans le, by nlinarith [(div_le_iff₀ gap).1 le, (hm σ).1]⟩
  have one := le.elim (large · · |>.1)
  --> one : 1 ≤ X
  have most (σ) : ((count ⊔ target) σ : ℝ) ≤ (target σ + 1) * X := by
    obtain le | lt := le_or_gt (count σ) (target σ)
    --> le : count σ ≤ target σ
    exacts [by grw [← one]; simp [le], by simpa [lt.le] using (large σ lt).2]
  grw [← h.le_energy he hc (isFloor_binding he n (count ⊔ target)) (by simp; omega) le_sup_left,
    most, most]
  --> ⊢ b * ‖ψ‖ ^ 2 ≤ -(binding e * ((↑(target true) + 1) * X + (↑(target false) + 1) * X)) * ‖ψ‖ ^ 2 + …
  linear_combination ‖ψ‖ ^ 2 * (|b| * one + le_abs_self b)

/-- **The variational principle** for any state of Fock space. -/
theorem le_penalised (B : Orbitals κ) (ψ : E) :
    b * ‖ψ‖ ^ 2 ≤ B.energy e n c ψ + penalty e target b m fun σ => B.spread c σ (m σ) ψ := by
  obtain ⟨χ, h, rfl⟩ := exists_sectors hc B ψ
  --> χ : (Bool → ℕ) →₀ E;  h : ∀ (k : Bool → ℕ), HasSpins c B k (χ k)
  --> ⊢ b * ‖∑ k ∈ χ.support, χ k‖ ^ 2 ≤ B.energy e n c (∑ k ∈ χ.support, χ k) + penalty e target b m fun σ => B.spread c σ (m σ) (∑ k ∈ χ.support, χ k)
  grw [norm_sum_sq _ h, mul_sum, sum_le_sum fun k _ => (h k).le_penalised hc he floor two hm]
  --> ⊢ ∑ i ∈ χ.support, (B.energy e n c (χ i) + penalty e target b m fun σ => B.spread c σ (m σ) (χ i)) ≤ …
  simp only [energy_sum (n := n) hc he h, penalty, sum_add_distrib, ← mul_sum, Fintype.sum_bool,
    sum_div, le_rfl]

end Orbitals

end Jellium.Cells

end

end Jellium.Upper.Cells.Sectors

section Jellium.Upper.Cells.Finite

/-!
# The energy of finitely many cells

Split the occupied and the empty orbitals of a determinant into groups, or *cells*, and replace the
determinant of each cell by any state of its own electrons in its own orbitals. This is McWeeny's
product of group functions. Its density matrix `γ` is the sum of those of the cells, and so is its
cumulant. Hence its energy is

    E = Hartree-Fock functional of γ + ∑ over the cells of (Coulomb energy of the cumulant).

We prove this in a more general form. The orbitals needn't be orthonormal, as long as they satisfy
Bessel's inequality (`IsBessel`). That is a convex condition, which survives rounding, smoothing and
fading towards a surface. The price is that the number of electrons may fluctuate.

Here `C x` is the state of the cell `x`, and `u (x, i) σ` is the component with spin `σ` of its
orbital `i`. The arguments `f` and `g` stand for the values of all the orbitals at two points.

## Main statement

* `IsBessel.le_energy`: the ground energy is at most `E`, plus a multiple of the variances of the
  numbers of both spins.
-/

open MeasureTheory Finset Filter Jellium.Math Jellium.Fock
open scoped Shortcuts ComplexInnerProductSpace ComplexConjugate Matrix Topology

noncomputable section

namespace Jellium.Cells

variable {ι κ X : Type} [Fintype ι] [LinearOrder ι] [Fintype κ] [Fintype X] {e : Fin 3 → Space}
  {n : ℕ} {b R : ℝ} {target : Bool → ℕ}

/-- Smooth, rapidly decaying orbitals, whose matrix of overlaps is at most `1`. -/
structure IsBessel (u : κ → Bool → Space → ℂ) : Prop where
  schwartz σ i : IsSchwartz (u i σ)
  le (z : κ → ℂ) : ∑ σ, ∫ r, ‖∑ i, u i σ r * z i‖ ^ 2 ≤ ∑ i, ‖z i‖ ^ 2

/-- Bessel's inequality survives a cutoff, unlike orthonormality. -/
theorem IsBessel.cutoff {u : κ → Bool → Space → ℂ} (h : IsBessel u) (t : ℝ) :
    IsBessel fun i σ r => cutoff (t • r) * u i σ r := by
  refine ⟨fun σ i => (h.schwartz σ i).temperate_mul
      (isSchwartz_cutoff.temperate.comp (f := (t • ·)) (by fun_prop)),
    fun z => (h.le z).trans' (sum_le_sum fun σ _ =>
      integral_mono_of_nonneg (.of_forall fun _ => sq_nonneg _) ?_ (.of_forall fun r => ?_))⟩
  --> z : κ → ℂ;  σ : Bool;  x✝ : σ ∈ univ  ⊢ Integrable (fun r => ‖∑ i, u i σ r * z i‖ ^ 2) volume
  · exact (IsSchwartz.sum fun i _ =>
      ((h.schwartz σ i).const_mul _).congr fun _ => mul_comm ..).integrable_sq
  --> z : κ → ℂ;  σ : Bool;  x✝ : σ ∈ univ;  r : Space
  --> ⊢ (fun r => ‖∑ i, Cells.cutoff (t • r) * u i σ r * z i‖ ^ 2) r ≤ (fun r => ‖∑ i, u i σ r * z i‖ ^ 2) r
  · simp only [mul_assoc, ← mul_sum]
    --> ⊢ ‖Cells.cutoff (t • r) * ∑ i, u i σ r * z i‖ ^ 2 ≤ ‖∑ i, u i σ r * z i‖ ^ 2
    grw [norm_mul, norm_cutoff_le, one_mul]

/-- Any orbitals of compact support are combinations of orthonormal ones with definite spins. -/
theorem exists_orbitals {u : κ → Bool → Space → ℂ} (hu : ∀ σ i, IsSchwartz (u i σ))
    (vanish : ∀ i σ r, R < ‖r‖ → u i σ r = 0) :
    ∃ (m : ℕ) (B : Orbitals (Bool × Fin m)) (A : Matrix _ κ ℂ),
      u = fun i σ r => ∑ k, B.value k σ r * A k i := by
  classical
  choose g hg using hu
  -- Both spins get the same orthonormal basis, of the span of all the components.
  --> g : Bool → κ → SchwartzMap Space ℂ;  hg : ∀ (σ : Bool) (i : κ), ⇑(g σ i) = u i σ
  let mix := Fintype.linearCombination ℂ g.uncurry
  let L := (SchwartzMap.toLpCLM ℂ ℂ 2 volume).toLinearMap ∘ₗ mix
  let v := stdOrthonormalBasis ℂ L.range
  choose c hc using fun j => (v j).2
  --> c : Fin (Module.finrank ℂ ↥L.range) → Bool × κ → ℂ
  --> hc : ∀ (j : Fin (Module.finrank ℂ ↥L.range)), L (c j) = ↑(v j)
  let a (σ i) := v.repr ⟨L (Pi.single (σ, i) 1), _, rfl⟩
  refine ⟨_,
    ⟨(·.1), fun k => mix (c k.2), R, fun _ => ⟨_, rfl⟩, fun k r far => ?_, fun j k same => ?_⟩,
    fun k i => a k.1 i k.2, funext₂ fun i σ => ?_⟩
  --> k : Bool × Fin (Module.finrank ℂ ↥L.range);  r : Space;  far : R < ‖r‖  ⊢ (mix (c k.2)) r = 0
  · simp [mix, Fintype.linearCombination_apply, Function.uncurry, hg, vanish _ _ r far]
  --> j k : Bool × Fin (Module.finrank ℂ ↥L.range);  same : j.1 = k.1
  --> ⊢ ∫ (r : Space), (starRingEnd ℂ) ((mix (c j.2)) r) * (mix (c k.2)) r = if j = k then 1 else 0
  · simpa [← hc, L, Prod.ext_iff, same, mul_comm] using
      (Submodule.coe_inner ..).symm.trans (orthonormal_iff_ite.1 v.orthonormal j.2 k.2)
  -- Continuous functions that agree in `L²` agree everywhere.
  --> i : κ;  σ : Bool
  --> ⊢ u i σ = fun r => ∑ k, { spin := fun x => x.1, shape := fun k => ⇑(mix (c k.2)), radius := R, schwartz := ⋯, vanish := ⋯, orthonormal := ⋯ }.value k σ r * (fun k i => (a k.1 i).ofLp k.2) k i
  have sum : mix (∑ j, a σ i j • c j) = mix (Pi.single (σ, i) 1) :=
    SchwartzMap.injective_toLp 2 volume <| show L _ = L _ by
      simpa only [map_sum, map_smul, hc, Submodule.coe_sum, Submodule.coe_smul] using
        congrArg Subtype.val (v.sum_repr ⟨L (Pi.single (σ, i) 1), _, rfl⟩)
  ext r
  --> r : Space
  --> ⊢ u i σ r = ∑ k, { spin := fun x => x.1, shape := fun k => ⇑(mix (c k.2)), radius := R, schwartz := ⋯, vanish := ⋯, orthonormal := ⋯ }.value k σ r * (fun k i => (a k.1 i).ofLp k.2) k i
  cases σ <;>
    simpa [mix, hg, Orbitals.value, Fintype.sum_prod_type, mul_comm] using congr($sum r).symm

/-- The mean square of the number's distance from `m`, in terms of the densities of electrons and of
pairs. -/
theorem Orbitals.spread_eq_integral {E : Type} [NormedAddCommGroup E] [InnerProductSpace ℂ E]
    [DecidableEq κ] (B : Orbitals κ) (c : κ → E →L[ℂ] E) (σ m) (ψ : E) :
    B.spread c σ m ψ =
      (∫ p : Space × Space, ‖field c (B.value · σ p.2) (field c (B.value · σ p.1) ψ)‖ ^ 2) +
        (1 - 2 * m) * (∫ r, ‖field c (B.value · σ r) ψ‖ ^ 2) + m ^ 2 * ‖ψ‖ ^ 2 := by
  have one (c : κ → E →L[ℂ] E) (χ) :
      HasIntegral (fun r => ‖field c (B.value · σ r) χ‖ ^ 2) (B.number c σ χ) :=
    ⟨((isQuadratic_field c χ).isCharge (B.isSchwartz_value σ)).1, by
      --> χ : E  ⊢ ∫ (x : Space), ‖((field c) fun x_1 => B.value x_1 σ x) χ‖ ^ 2 = B.number c σ χ
      simp only [field_apply, parseval, number]⟩
  rw [(one c ψ).eq, spread, Measure.volume_eq_prod,
    integral_prod _ ((isBiquadratic_field c ψ).integrable (B.isSchwartz_value σ))]
  --> ⊢ ∑ i, B.weight σ i * B.number c σ ((c i) ψ) + (1 - 2 * m) * B.number c σ ψ + m ^ 2 * ‖ψ‖ ^ 2 = (∫ (x : Space) (y : Space), ‖((field c) fun x_1 => B.value x_1 σ (x, y).2) (((field c) fun x_1 => B.value x_1 σ (x, y).1) ψ)‖ ^ 2) + (1 - 2 * m) * B.number c σ ψ + m ^ 2 * ‖ψ‖ ^ 2
  congr 2
  --> ⊢ … = ∫ (x : Space) (y : Space), …
  refine ((HasIntegral.total fun j => (one (c j * c ·) ψ).const_mul (B.weight σ j)).congr
    (fun r =>
      (one c (field c (B.value · σ r) ψ)).eq.trans (by simp [number, field_apply])) ?_).eq.symm
  --> ⊢ ∑ i, B.weight σ i * B.number c σ ((c i) ψ) = ∑ i, B.weight σ i * B.number (fun x => c i * c x) σ ψ
  simp only [number, mul_sum]
  --> ⊢ ∑ i, ∑ i_1, B.weight σ i * (B.weight σ i_1 * ‖(c i_1) ((c i) ψ)‖ ^ 2) = ∑ x, ∑ i, B.weight σ x * (B.weight σ i * ‖(c x * c i) ψ‖ ^ 2)
  exact sum_comm.trans (sum_congr rfl fun _ _ => sum_congr rfl fun _ _ => mul_left_comm ..)

/-! ### One cell -/

namespace Cell

variable (C : Cell ι) (u : ι → Bool → Space → ℂ)

/-- The cumulant of a cell, at two points where its orbitals have the values `f` and `g`. -/
protected def connected (f g : ι → ℂ) : ℝ := connected annihilator C.state f g

/-- The kinetic energy of a cell with the orbitals `u`. -/
def kineticEnergy : ℝ := (∑ σ, ∑ k, ∫ r, ‖C.remove fun i => derivative k (u i σ) r‖ ^ 2) / 2

/-- The Coulomb energy of the cumulant of a cell with the orbitals `u`. -/
def cumulantEnergy : ℝ := repulsion (fun r r' => ∑ σ, ∑ τ, C.connected (u · σ r) (u · τ r')) / 2

@[fun_prop] theorem continuous_remove : Continuous C.remove := by unfold remove; /-> ⊢ Continuous fun f => ((field annihilator) f) C.state -/ fun_prop

theorem remove_mul (t : ℂ) (f : ι → ℂ) : C.remove (t * f ·) = t • C.remove f :=
  congr($((field annihilator).map_smul t f) C.state)

theorem isQuadratic : IsQuadratic (‖C.remove ·‖ ^ 2) := isQuadratic_field ..

theorem isBiquadratic : IsBiquadratic C.connected :=
  ⟨by unfold Cell.connected connected; /-> ⊢ Continuous fun p => ‖((field annihilator) p.2) (((field annihilator) p.1) C.state)‖ ^ 2 - ‖((field annihilator) p.1) C.state‖ ^ 2 * ‖((field annihilator) p.2) C.state‖ ^ 2 + ‖⟪((field annihilator) p.1) C.state, ((field annihilator) p.2) C.state⟫‖ ^ 2 -/ fun_prop,
    fun _ _ _ _ => by simp [Cell.connected, connected, norm_smul]; ring⟩

end Cell

/-! ### Their superposition -/

namespace Superposition

variable (C : X → Cell ι) (u : X × ι → Bool → Space → ℂ) (f g : X × ι → ℂ) (σ : Bool)

/-- The one-body density matrix `γ`. -/
def matrix : ℂ := ∑ x, ⟪(C x).remove fun i => f (x, i), (C x).remove fun i => g (x, i)⟫

/-- The density of the electrons. -/
def density : ℝ := ∑ x, ‖(C x).remove fun i => f (x, i)‖ ^ 2

/-- The density of their pairs: the direct term, the exchange term and the cumulants. -/
def pairs : ℝ :=
  density C f * density C g - ‖matrix C f g‖ ^ 2 +
    ∑ x, (C x).connected (fun i => f (x, i)) fun i => g (x, i)

/-- The mean number of electrons with spin `σ`. -/
def number : ℝ := ∫ r, density C (u · σ r)

/-- The variance of the number of electrons with spin `σ`. -/
def variance : ℝ :=
  number C u σ - (∫ p : Space × Space, ‖matrix C (u · σ p.1) (u · σ p.2)‖ ^ 2) +
    ∑ x, ∫ p : Space × Space, (C x).connected (fun i => u (x, i) σ p.1) fun i => u (x, i) σ p.2

/-- The energy consists of the cells' own terms, the Hartree energy of the net charge, and the
exchange energy. -/
protected def energy (e : Fin 3 → Space) (n : ℕ) : ℝ :=
  letI net r := ∑ σ, density C (u · σ r) - backgroundDensity e n r
  ∑ x, ((C x).kineticEnergy (u.curry x) + (C x).cumulantEnergy (u.curry x)) +
    (repulsion (net · * net ·) -
      ∑ σ, ∑ τ, repulsion fun r r' => ‖matrix C (u · σ r) (u · τ r')‖ ^ 2) / 2

theorem isQuadratic_density : IsQuadratic (density C) :=
  ⟨by unfold density; fun_prop, by simp [density, Cell.remove_mul, norm_smul, mul_pow, mul_sum]⟩

theorem isBiquadratic_matrix : IsBiquadratic (‖matrix C · ·‖ ^ 2) :=
  ⟨by unfold matrix; /-> ⊢ Continuous fun p => ‖∑ x, ⟪(C x).remove fun i => p.1 (x, i), (C x).remove fun i => p.2 (x, i)⟫‖ ^ 2 -/ fun_prop,
    fun _ _ _ _ => by simp [matrix, Cell.remove_mul, ← mul_sum, ← sum_mul]; /-> ⊢ (‖x✝²‖ * (‖∑ i, ⟪(C i).remove fun x => x✝¹ (i, x), (C i).remove fun x => x✝ (i, x)⟫‖ * ‖x✝³‖)) ^ 2 = ‖x✝³‖ ^ 2 * ‖x✝²‖ ^ 2 * ‖∑ x, ⟪(C x).remove fun i => x✝¹ (x, i), (C x).remove fun i => x✝ (x, i)⟫‖ ^ 2 -/ ring⟩

theorem isBiquadratic_pairs : IsBiquadratic (pairs C) := by
  have one := isQuadratic_density C
  --> one : IsQuadratic (density C)
  have two := isBiquadratic_matrix C
  --> two : IsBiquadratic fun x1 x2 => ‖matrix C x1 x2‖ ^ 2
  refine ⟨((one.1.fst'.mul one.1.snd').sub two.1).add (continuous_finsetSum _ fun x _ =>
    (C x).isBiquadratic.1.comp₂ (by fun_prop) (by fun_prop)), fun s t f g => ?_⟩
  --> s t : ℂ;  f g : X × ι → ℂ  ⊢ pairs C (s • f) (t • g) = ‖s‖ ^ 2 * ‖t‖ ^ 2 * pairs C f g
  simp only [pairs, one.smul, two.smul, mul_add, mul_sum, ← (C _).isBiquadratic.smul]
  --> ⊢ (‖s‖ ^ 2 * density C f * (‖t‖ ^ 2 * density C g) - ‖s‖ ^ 2 * ‖t‖ ^ 2 * ‖matrix C f g‖ ^ 2 + ∑ x, (C x).connected (fun i => (s • f) (x, i)) fun i => (t • g) (x, i)) = ‖s‖ ^ 2 * ‖t‖ ^ 2 * (density C f * density C g - ‖matrix C f g‖ ^ 2) + ∑ x, (C x).connected (s • fun i => f (x, i)) (t • fun i => g (x, i))
  exact congrArg₂ _ (by ring) rfl

variable {u} (hu : ∀ σ i, IsSchwartz (u i σ))
include hu

/-- The mean of `N (N - 1)` is the integral of the density of pairs. -/
theorem integral_pairs :
    ∫ p : Space × Space, pairs C (u · σ p.1) (u · σ p.2) =
      variance C u σ + number C u σ ^ 2 - number C u σ := by
  have one := HasIntegral.of_integrable ((isQuadratic_density C).isCharge (hu σ)).1
  --> one : HasIntegral (fun r => density C fun x => u x σ r) (∫ (x : Space), density C fun x_1 => u x_1 σ x)
  refine (((one.prod one).sub (.of_integrable ((isBiquadratic_matrix C).integrable (hu σ)))).add
    (.total fun x => .of_integrable ((C x).isBiquadratic.integrable (hu σ ⟨x, ·⟩)))).eq.trans ?_
  --> ⊢ ((((∫ (x : Space), density C fun x_1 => u x_1 σ x) * ∫ (x : Space), density C fun x_1 => u x_1 σ x) - ∫ (x : Space × Space), ‖matrix C (fun x_1 => u x_1 σ x.1) fun x_1 => u x_1 σ x.2‖ ^ 2) + ∑ i, ∫ (x : Space × Space), (C i).connected (fun x_1 => u (i, x_1) σ x.1) fun x_1 => u (i, x_1) σ x.2) = …
  unfold variance number
  --> ⊢ … = (((∫ (r : Space), density C fun x => u x σ r) - ∫ (p : Space × Space), ‖matrix C (fun x => u x σ p.1) fun x => u x σ p.2‖ ^ 2) + ∑ x, ∫ (p : Space × Space), (C x).connected (fun i => u (x, i) σ p.1) fun i => u (x, i) σ p.2) + (∫ (r : Space), density C fun x => u x σ r) ^ 2 - ∫ (r : Space), density C fun x => u x σ r
  ring

/-- The energy of these densities, with its terms regrouped. -/
theorem functional_eq (he : 0 < cellVolume e) :
    functional e n u 1 (density C) (pairs C) = Superposition.energy C u e n := by
  have ρ (σ) := (isQuadratic_density C).isCharge (hu σ)
  --> ρ : ∀ (σ : Bool), IsCharge fun r => density C fun x => u x σ r
  have direct (σ τ) := ((ρ σ).repels (ρ τ)).hasIntegral
  --> direct : ∀ (σ τ : Bool), HasIntegral (fun p => ((density C fun x => u x σ p.1) * density C fun x => u x τ p.2) / ‖p.1 - p.2‖) (repulsion fun x1 x2 => (density C fun x => u x σ x1) * density C fun x => u x τ x2)
  have own (x σ τ) := ((C x).isBiquadratic.repels (hu σ ⟨x, ·⟩) (hu τ ⟨x, ·⟩)).hasIntegral
  -- Every integral of a sum is the sum of the integrals.
  --> own : ∀ (x : X) (σ τ : Bool), HasIntegral (fun p => ((C x).connected (fun x_1 => u (x, x_1) σ p.1) fun x_1 => u (x, x_1) τ p.2) / ‖p.1 - p.2‖) (repulsion fun r r' => (C x).connected (fun x_1 => u (x, x_1) σ r) fun x_1 => u (x, x_1) τ r')
  have kinetic (σ k) : ∫ r, density C (fun i => derivative k (u i σ) r) = _ :=
    integral_finsetSum _ fun x _ => ((C x).isQuadratic.isCharge (hu σ ⟨x, ·⟩ |>.derivative k)).1
  --> kinetic : ∀ (σ : Bool) (k : Fin 3), (∫ (r : Space), density C fun i => derivative k (u i σ) r) = ∑ i, ∫ (a : Space), ‖(C i).remove fun i_1 => (fun i => derivative k (u i σ) a) (i, i_1)‖ ^ 2
  have two (σ τ) : repulsion (fun r r' => pairs C (u · σ r) (u · τ r')) = _ :=
    (((direct σ τ).sub ((isBiquadratic_matrix C).repels (hu σ) (hu τ)).hasIntegral).add
        (.total (own · σ τ))
      |>.congr (by simp [pairs, add_div, sub_div, sum_div]) rfl).eq
  --> two : ∀ (σ τ : Bool), (repulsion fun r r' => pairs C (fun x => u x σ r) fun x => u x τ r') = ((repulsion fun x1 x2 => (density C fun x => u x σ x1) * density C fun x => u x τ x2) - repulsion fun r r' => ‖matrix C (fun x => u x σ r) fun x => u x τ r'‖ ^ 2) + ∑ i, repulsion fun r r' => (C i).connected (fun x => u (i, x) σ r) fun x => u (i, x) τ r'
  rw [Superposition.energy, (IsCharge.sum univ ρ).repulsion_net he, functional]
  simp only [kinetic, two, sum_mul_sum]
  simp only [Cell.cumulantEnergy, Cell.kineticEnergy, Function.curry, repulsion, mul_sum, sum_div,
    fun x => (HasIntegral.total fun σ => .total (own x σ)).eq,
    (HasIntegral.total fun σ => .total (direct σ)).eq,
    integral_finsetSum _ fun σ _ => integrable_attraction he (ρ σ).1]
  simp only [Fintype.sum_bool, Fin.sum_univ_three, sum_add_distrib, ← sum_div]
  ring

end Superposition

/-! ### The variational principle -/

open Superposition

variable {u : X × ι → Bool → Space → ℂ} (h : IsBessel u) (C : X → Cell ι) (he : 0 < cellVolume e)
  (floor : IsFloor e n target b) (two : 2 ≤ target true + target false)
include h he floor two

/-- The bound for orbitals of compact support, with the fluctuations measured from any `m`. -/
theorem IsBessel.le_functional (vanish : ∀ i σ r, R < ‖r‖ → u i σ r = 0) {m : Bool → ℝ}
    (hm : ∀ σ, m σ ∈ Set.Ico 0 (target σ + 1 : ℝ)) :
    b ≤ functional e n u 1 (density C) (pairs C) + penalty e target b m fun σ =>
      (∫ p : Space × Space, pairs C (u · σ p.1) (u · σ p.2)) + (1 - 2 * m σ) * number C u σ +
        m σ ^ 2 := by
  obtain ⟨_, B, A, rfl⟩ := exists_orbitals h.schwartz vanish
  -- By Parseval's identity, the coefficients `A` satisfy Bessel's inequality too.
  --> B : Orbitals (Bool × Fin w✝);  A : Matrix (Bool × Fin w✝) (X × ι) ℂ
  --> h : IsBessel fun i σ r => ∑ k, B.value k σ r * A k i
  --> vanish : ∀ (i : X × ι) (σ : Bool) (r : Space), R < ‖r‖ → (fun i σ r => ∑ k, B.value k σ r * A k i) i σ r = 0
  --> ⊢ b ≤ functional e n (fun i σ r => ∑ k, B.value k σ r * A k i) 1 (density C) (pairs C) + penalty e target b m fun σ => (∫ (p : Space × Space), pairs C (fun x => (fun i σ r => ∑ k, B.value k σ r * A k i) x σ p.1) fun x => (fun i σ r => ∑ k, B.value k σ r * A k i) x σ p.2) + (1 - 2 * m σ) * number C (fun i σ r => ∑ k, B.value k σ r * A k i) σ + m σ ^ 2
  obtain ⟨E, _, _, _, c, ψ, hc, hψ, moments⟩ :=
    exists_product univ (A := fun x k i => A k (x, i)) (C := C) fun z => by
      --> z : X → ι → ℂ  ⊢ ∑ k, ‖∑ x, (fun i => A k (x, i)) ⬝ᵥ z x‖ ^ 2 ≤ ∑ x, ∑ i, ‖z x i‖ ^ 2
      have key := h.le z.uncurry
      --> key : ∑ σ, ∫ (r : Space), ‖∑ i, (∑ k, B.value k σ r * A k i) * Function.uncurry z i‖ ^ 2 ≤ ∑ i, ‖Function.uncurry z i‖ ^ 2
      have assoc (σ r) : ∑ i, (∑ k, B.value k σ r * A k i) * z.uncurry i =
          ∑ k, B.value k σ r • (A *ᵥ z.uncurry) k := (Matrix.dotProduct_mulVec ..).symm
      simp only [assoc, B.parseval, Fintype.sum_bool, ← sum_add_distrib, ← add_mul,
        ← Pi.add_apply (B.weight _), B.weight_add, Pi.one_apply, one_mul] at key
      --> key : ∑ x, ‖(A *ᵥ Function.uncurry z) x‖ ^ 2 ≤ ∑ i, ‖Function.uncurry z i‖ ^ 2
      simpa only [Matrix.mulVec, dotProduct, Fintype.sum_prod_type] using! key
  -- The product state has the right densities.
  --> B : Orbitals (Bool × Fin w✝³);  A : Matrix (Bool × Fin w✝³) (X × ι) ℂ;  E : Type
  --> w✝² : NormedAddCommGroup E;  w✝¹ : InnerProductSpace ℂ E;  w✝ : FiniteDimensional ℂ E
  --> c : Bool × Fin w✝³ → E →L[ℂ] E;  ψ : E;  hc : Anticommute c 1;  hψ : ‖ψ‖ = 1
  --> moments : ∀ (f g : Bool × Fin w✝³ → ℂ), ⟪((field c) f) ψ, ((field c) g) ψ⟫ = ∑ x, ⟪(C x).remove (f ᵥ* fun k i => A k (x, i)), (C x).remove (g ᵥ* fun k i => A k (x, i))⟫ ∧ connected c ψ f g = ∑ x, connected annihilator (C x).state (f ᵥ* fun k i => A k (x, i)) (g ᵥ* fun k i => A k (x, i))
  have one (f) : ‖field c f ψ‖ ^ 2 = density C (f ᵥ* A) :=
    Complex.ofReal_injective (by push_cast [density, norm_sq_eq_inner]; /-> f : Bool × Fin w✝³ → ℂ  ⊢ ⟪((field c) f) ψ, ((field c) f) ψ⟫ = ∑ x, ⟪(C x).remove fun i => (f ᵥ* A) (x, i), (C x).remove fun i => (f ᵥ* A) (x, i)⟫ -/ exact (moments f f).1)
  have both (f g) : ‖field c g (field c f ψ)‖ ^ 2 = pairs C (f ᵥ* A) (g ᵥ* A) := by
    rw [pairs, ← one, ← one, ← show _ = matrix C (f ᵥ* A) (g ᵥ* A) from (moments f g).1]
    --> ⊢ … = ‖((field c) f) ψ‖ ^ 2 * ‖((field c) g) ψ‖ ^ 2 - ‖⟪((field c) f) ψ, ((field c) g) ψ⟫‖ ^ 2 + ∑ x, (C x).connected (fun i => (f ᵥ* A) (x, i)) fun i => (g ᵥ* A) (x, i)
    exact .trans (by rw [connected]; ring) (congrArg _ (moments f g).2)
  have key := Orbitals.le_penalised hc.isCAR he floor two hm B ψ
  --> key : b * ‖ψ‖ ^ 2 ≤ B.energy e n c ψ + penalty e target b m fun σ => B.spread c σ (m σ) ψ
  simpa only [Orbitals.energy, functional, B.spread_eq_integral, hψ, one, both, one_pow, mul_one,
    derivative_sum (B.isSchwartz_value _)] using! key

/-- **The variational principle for cells.** Let `b` be a lower bound on the energy of `target σ`
electrons of spin `σ`, and let the cells have less than one more than that on average. Then `b` is
at most their energy, plus the penalty for the fluctuations of those numbers. -/
theorem IsBessel.le_energy (few : ∀ σ, number C u σ < target σ + 1) :
    b ≤ Superposition.energy C u e n + penalty e target b (number C u) (variance C u) := by
  have q₁ := isQuadratic_density C
  --> q₁ : IsQuadratic (density C)
  have q₂ := isBiquadratic_pairs C
  -- Cut the orbitals off at the radius `2 / t`, and let `t` tend to `0`.
  --> q₂ : IsBiquadratic (pairs C)
  refine (le_of_forall_pos (fun t ht => (h.cutoff t).le_functional C he floor two (R := 2 / t)
      (fun i σ r far => mul_eq_zero_of_left ?_ _) fun σ => ⟨?_, few σ⟩)
    ((continuousAt_functional he n 1 q₁ q₂ h.schwartz).add ?_)).trans_eq ?_
  --> t : ℝ;  ht : t > 0;  i : X × ι;  σ : Bool;  r : Space;  far : 2 / t < ‖r‖  ⊢ Cells.cutoff (t • r) = 0
  · refine not_imp_comm.1 norm_lt_of_cutoff ?_
    --> ⊢ ¬‖t • r‖ < 2
    simpa [norm_smul_of_nonneg ht.le] using ((div_lt_iff₀' ht).1 far).le
  --> t : ℝ;  ht : t > 0;  σ : Bool  ⊢ 0 ≤ number C u σ
  · unfold number density
    --> ⊢ 0 ≤ ∫ (r : Space), ∑ x, ‖(C x).remove fun i => (fun x => u x σ r) (x, i)‖ ^ 2
    positivity
  --> ⊢ ContinuousAt (fun t => penalty e target b (number C u) fun σ => (∫ (p : Space × Space), pairs C (fun x => Cells.cutoff (t • p.1) * u x σ p.1) fun x => Cells.cutoff (t • p.2) * u x σ p.2) + (1 - 2 * number C u σ) * number C (fun i σ r => Cells.cutoff (t • r) * u i σ r) σ + number C u σ ^ 2) 0
  · have one (σ) := q₁.continuous_cutoff ((q₁.isCharge (h.schwartz σ)).1.const_mul 1)
    --> one : ∀ (σ : Bool), Continuous fun t => ∫ (r : Space), 1 * density C (Cells.cutoff (t • r) • fun x => u x σ r)
    have both (σ) := q₂.continuous_cutoff ((q₂.integrable (h.schwartz σ)).div_const 1)
    --> both : ∀ (σ : Bool), Continuous fun t => ∫ (p : Space × Space), pairs C (Cells.cutoff (t • p.1) • fun x => u x σ p.1) (Cells.cutoff (t • p.2) • fun x => u x σ p.2) / 1
    simp only [one_mul, div_one] at one both
    --> one : ∀ (σ : Bool), Continuous fun t => ∫ (r : Space), density C (Cells.cutoff (t • r) • fun x => u x σ r)
    --> both : ∀ (σ : Bool), Continuous fun t => ∫ (p : Space × Space), …
    exact (continuous_finsetSum _ fun σ _ =>
      (((both σ).add ((one σ).const_mul _)).add_const _).div_const _).const_mul _ |>.continuousAt
  --> ⊢ (functional e n (fun i σ r => Cells.cutoff (0 • r) * u i σ r) 1 (density C) (pairs C) + penalty e target b (number C u) fun σ => (∫ (p : Space × Space), pairs C (fun x => Cells.cutoff (0 • p.1) * u x σ p.1) fun x => Cells.cutoff (0 • p.2) * u x σ p.2) + (1 - 2 * number C u σ) * number C (fun i σ r => Cells.cutoff (0 • r) * u i σ r) σ + number C u σ ^ 2) = …
  simp only [zero_smul, cutoff_zero, one_mul, functional_eq C h.schwartz he,
    integral_pairs C _ h.schwartz]
  --> ⊢ (Superposition.energy C u e n + penalty e target b (number C u) fun σ => variance C u σ + number C u σ ^ 2 - number C u σ + (1 - 2 * number C u σ) * number C (fun i σ r => u i σ r) σ + number C u σ ^ 2) = …
  congr! 3
  --> x✝ : Bool
  --> ⊢ variance C u x✝ + number C u x✝ ^ 2 - number C u x✝ + (1 - 2 * number C u x✝) * number C (fun i σ r => u i σ r) x✝ + number C u x✝ ^ 2 = variance C u x✝
  ring

-- Left out here: 22 repetitive declarations (dualEdge, latticeVector, latticeIndex, …, integral_eq_setIntegral_region_tsum).
end Jellium.Cells
end
end Jellium.Upper.Cells.Finite
section Jellium.Upper.Cells.Poisson
open MeasureTheory Finset Filter Jellium.Math UnitAddTorus
open scoped Shortcuts ComplexConjugate Real
noncomputable section
namespace Jellium.Cells
variable {E : Type} [NormedAddCommGroup E] (G : Fin 3 → Space)

/-- The points of the reciprocal lattice. -/
def peak : (Fin 3 → ℤ) →+ Space := latticeVector G 1

/-- The points of the direct lattice. -/
def site : (Fin 3 → ℤ) →+ Space := latticeVector (dualEdge G) (2 * π)

/-- The sum of the translates of `g` by the reciprocal lattice. -/
def fold (g : Space → E) (k : Space) : E := ∑' m, g (k + peak G m)

/-- Different peaks are more than `2 δ` apart, so that the balls of radius `δ` don't meet. -/
def Separates (δ : ℝ) : Prop := ∀ m ≠ 0, 2 * δ < ‖peak G m‖

theorem peak_smul (s : ℝ) (m) : peak (s • G) m = s • peak G m := by
  simp [peak, latticeVector_apply, smul_sum, smul_comm s]

theorem cellVolume_smul {s : ℝ} (hs : 0 < s) : cellVolume (s • G) = s ^ 3 * cellVolume G :=
  (congrArg abs (Matrix.det_smul (.of fun i j => G i j) s)).trans
    (by simp [cellVolume, abs_of_pos hs])

theorem fold_add_peak (g : Space → E) (m k) : fold G g (k + peak G m) = fold G g k := by
  simp only [fold, add_assoc, ← map_add]
  --> ⊢ ∑' (m_1 : Fin 3 → ℤ), g (k + (peak G) (m + m_1)) = ∑' (m : Fin 3 → ℤ), g (k + (peak G) m)
  exact (Equiv.addLeft m).tsum_eq fun m => g (k + peak G m)

variable {G} {g : Space → ℂ} {δ : ℝ}

/-- Near the origin, a narrow function is its own fold. -/
theorem Separates.fold_eq (h : Separates G δ) {g : Space → E} (hg : ∀ k, δ < ‖k‖ → g k = 0)
    {k : Space} (hk : ‖k‖ ≤ δ) : fold G g k = g k :=
  (tsum_eq_single 0
    fun m hm => hg _ (by linarith [h m hm, norm_le_add_norm_add' k (peak G m)])).trans (by simp)

variable (hG : 0 < cellVolume G)
include hG

/-! ### Sums over a lattice -/

theorem exists_mul_norm_le {L : ℝ} (hL : 1 ≤ L) :
    ∃ c > 0, ∀ m, ‖m‖ ≤ c * ‖latticeVector G L m‖ := by
  obtain ⟨c, pos, hc⟩ := exists_gt (0 ⊔ ‖dualEdge G‖) |>.imp fun _ => max_lt_iff.1
  --> c : ℝ;  pos : 0 < c;  hc : ‖dualEdge G‖ < c
  refine ⟨c, pos, fun m => (pi_norm_le_iff_of_nonempty _).2 fun k => ?_⟩
  --> m : Fin 3 → ℤ;  k : Fin 3  ⊢ ‖m k‖ ≤ c * ‖(latticeVector G L) m‖
  grw [← hc, ← norm_le_pi_norm (dualEdge G) k, ← abs_real_inner_le_norm,
    inner_dualEdge_latticeVector hG, abs_mul, ← le_abs_self L, ← hL, one_mul, Int.norm_eq_abs]

theorem exists_separates : ∃ δ > 0, Separates G δ := by
  obtain ⟨c, pos, h⟩ := exists_mul_norm_le hG le_rfl
  --> c : ℝ;  pos : c > 0;  h : ∀ (m : Fin 3 → ℤ), ‖m‖ ≤ c * ‖(latticeVector G 1) m‖
  refine ⟨1 / c / 3, by positivity, fun m hm => ?_⟩
  --> m : Fin 3 → ℤ;  hm : m ≠ 0  ⊢ 2 * (1 / c / 3) < ‖(peak G) m‖
  obtain ⟨k, hk⟩ := Function.ne_iff.1 hm
  --> k : Fin 3;  hk : m k ≠ 0 k
  have one : 1 ≤ ‖m k‖ := by rw [Int.norm_eq_abs]; /-> ⊢ 1 ≤ |↑(m k)| -/ exact mod_cast Int.one_le_abs hk
  exact lt_of_lt_of_le (by linarith [one_div_pos.2 pos])
    ((div_le_iff₀' pos).2 (one.trans ((norm_le_pi_norm m k).trans (h m))))

/-- Only finitely many peaks lie in a ball. -/
theorem exists_finset_peaks (R : ℝ) : ∃ s : Finset _, ∀ m ∉ s, R < ‖peak G m‖ :=
  have ⟨c, pos, h⟩ := exists_mul_norm_le hG le_rfl
  ⟨(isCompact_closedBall 0 (c * R)).finite_of_discrete.toFinset, fun m hm =>
    lt_of_mul_lt_mul_left ((h m).trans_lt' (by simpa using hm)) pos.le⟩

/-- A sum over the peaks is continuous, if its terms are and the far ones vanish. -/
theorem continuousAt_tsum_peaks {α : Type} [TopologicalSpace α] {F : α → Space → E} {a : α} {R : ℝ}
    (h : ∀ q, ContinuousAt (F · q) a) (vanish : ∀ᶠ a in nhds a, ∀ q, R < ‖q‖ → F a q = 0) :
    ContinuousAt (fun a => ∑' m, F a (peak G m)) a :=
  have ⟨s, hs⟩ := exists_finset_peaks hG R
  .congr (tendsto_finsetSum s fun m _ => h (peak G m))
    (vanish.mono fun _ zero => (tsum_eq_sum fun m hm => zero _ (hs m hm)).symm)

theorem continuous_fold {g : Space → E} (hg : Continuous g) (hs : HasCompactSupport g) :
    Continuous (fold G g) := continuous_iff_continuousAt.2 fun k => by
  --> ⊢ ContinuousAt (fold G g) k
  obtain ⟨R, -, zero⟩ := hs.exists_pos_le_norm
  --> R : ℝ;  zero : ∀ (x : Space), R ≤ ‖x‖ → g x = 0
  refine continuousAt_tsum_peaks hG (F := fun k q => g (k + q)) (R := R + ‖k‖ + 1) (by fun_prop) ?_
  --> ⊢ ∀ᶠ (a : Space) in nhds k, ∀ (q : Space), R + ‖k‖ + 1 < ‖q‖ → g (a + q) = 0
  filter_upwards [Metric.ball_mem_nhds k one_pos] with p hp q far
  --> p : Space;  hp : p ∈ Metric.ball k 1;  q : Space;  far : R + ‖k‖ + 1 < ‖q‖  ⊢ g (p + q) = 0
  exact zero _ (by linarith [norm_lt_of_mem_ball hp, norm_le_add_norm_add' p q])

/-- A Schwartz function falls faster than the fourth power of the distance, which is summable. -/
theorem summable_sites (hg : IsSchwartz g) : Summable fun j => g (site G j) := by
  obtain ⟨g, rfl⟩ := hg
  --> g : SchwartzMap Space ℂ
  obtain ⟨c, pos, h⟩ := exists_mul_norm_le (G := dualEdge G) (L := 2 * π)
    (by simpa [cellVolume_dualEdge]) (by linarith [Real.two_le_pi])
  --> c : ℝ;  pos : c > 0;  h : ∀ (m : Fin 3 → ℤ), ‖m‖ ≤ c * ‖(latticeVector (dualEdge G) (2 * π)) m‖
  let b := Pi.basisFun ℝ (Fin 3)
  let L := Submodule.span ℤ (.range b)
  let embed (j : Fin 3 → ℤ) : L := ⟨(j ·), (b.mem_span_iff_repr_mem ℤ _).2 (by simp [b])⟩
  have power : Summable fun j : Fin 3 → ℤ => ‖j‖⁻¹ ^ 4 :=
    (ZLattice.summable_norm_pow_inv L 4 (by simp [ZLattice.rank ℝ L])).comp_injective (i := embed)
        (fun _ _ => by simp [embed, funext_iff])
      |>.congr fun _ => rfl
  refine (power.mul_left (c ^ 4 * g.seminorm ℝ 4 0)).of_norm_bounded_eventually ?_
  --> ⊢ ∀ᶠ (i : Fin 3 → ℤ) in cofinite, ‖g ((site G) i)‖ ≤ c ^ 4 * (SchwartzMap.seminorm ℝ 4 0) g * ‖i‖⁻¹ ^ 4
  filter_upwards [eventually_cofinite_ne 0] with j hj
  --> j : Fin 3 → ℤ;  hj : j ≠ 0  ⊢ ‖g ((site G) j)‖ ≤ c ^ 4 * (SchwartzMap.seminorm ℝ 4 0) g * ‖j‖⁻¹ ^ 4
  grw [inv_pow, le_mul_inv_iff₀' (by positivity), h, mul_pow, mul_assoc,
    ← g.norm_pow_mul_le_seminorm ℝ 4 (site G j), site]

/-! ### Fourier series on the zone -/

/-- In the coordinates of the zone, the plane waves of the sites are the characters of a torus. -/
theorem mFourier_eq (j) (t : Fin 3 → ℝ) :
    mFourier j (t ·) = fourierWave (∑ i, t i • G i) (site G (-j)) := by
  rw [fourierWave_comm]
  --> ⊢ ((mFourier j) fun x => ↑(t x)) = fourierWave ((site G) (-j)) (∑ i, t i • G i)
  simp only [mFourier, ContinuousMap.coe_mk, fourier_coe_apply, ← Complex.exp_sum, fourierWave,
    site, latticeVector_apply, sum_inner, real_inner_smul_left, inner_dualEdge_sum hG]
  --> ⊢ Complex.exp (∑ x, 2 * ↑π * Complex.I * ↑(j x) * ↑(t x) / ↑1) = Complex.exp (↑(-∑ x, 2 * π * ↑((-j) x) * t x) * Complex.I)
  exact congrArg _ (by simp [Fin.sum_univ_three]; /-> ⊢ 2 * ↑π * Complex.I * ↑(j 0) * ↑(t 0) + 2 * ↑π * Complex.I * ↑(j 1) * ↑(t 1) + 2 * ↑π * Complex.I * ↑(j 2) * ↑(t 2) = (2 * ↑π * ↑(j 0) * ↑(t 0) + 2 * ↑π * ↑(j 1) * ↑(t 1) + 2 * ↑π * ↑(j 2) * ↑(t 2)) * Complex.I -/ ring)

theorem fourierWave_add_peak (j m k) :
    fourierWave (k + peak G m) (site G j) = fourierWave k (site G j) := by
  have one : fourierWave (peak G m) (site G j) = 1 := by
    rw [peak, latticeVector_apply, ← neg_neg j, ← mFourier_eq hG]
    --> ⊢ ((mFourier (-j)) fun x => ↑(1 * ↑(m x))) = 1
    simp [mFourier, (AddCircle.coe_eq_zero_iff (1 : ℝ)).2 ⟨_, zsmul_one _⟩]
  rw [fourierWave_comm, fourierWave_add, fourierWave_comm _ (peak G m), one, mul_one,
    fourierWave_comm]

/-- The Fourier coefficients of a function `F` on the torus, as integrals over the zone. -/
theorem integral_fourierWave_mul {F : UnitAddTorus (Fin 3) → ℂ}
    (h : ∀ t : Fin 3 → ℝ, F (t ·) = g (∑ i, t i • G i)) (j) :
    ∫ k in region G 1, fourierWave k (site G j) * g k = cellVolume G * mFourierCoeff F j := by
  have key := (measurePreserving_sum_smul_edges hG).setIntegral_image_emb
    (measurableEmbedding_sum_smul_edges hG) (fun k => fourierWave k (site G j) * g k) (.Icc 0 1)
  --> key : ∫ (y : Space) in (fun t => ∑ k, t k • G k) '' Set.Icc 0 1, fourierWave y ((site G) j) * g y ∂ENNReal.ofReal (1 / cellVolume G) • volume = ∫ (x : Fin 3 → ℝ) in Set.Icc 0 1, fourierWave (∑ k, x k • G k) ((site G) j) * g (∑ k, x k • G k)
  rw [← setIntegral_congr_set (μ := volume) Measure.univ_pi_Ioc_ae_eq_Icc, Measure.restrict_smul,
    integral_smul_measure, ENNReal.toReal_ofReal (by positivity), one_div,
    inv_smul_eq_iff₀ hG.ne'] at key
  --> key : ∫ (x : Space) in …, fourierWave x ((site G) j) * g x = cellVolume G • ∫ (x : Fin 3 → ℝ) in Set.univ.pi fun i => Set.Ioc (0 i) (1 i), …
  simpa [mFourierCoeff_eq_integral _ _ 0, mFourier_eq hG, h, region, Set.pi] using! key

/-- Parseval's identity, for the plane waves of finitely many sites. -/
theorem integral_norm_sum_sq {U : Finset (Fin 3 → ℤ)} (z : U → ℂ) :
    ∫ k in region G 1, ‖∑ j, z j * fourierWave k (site G j)‖ ^ 2 =
      cellVolume G * ∑ j, ‖z j‖ ^ 2 := by
  have orthogonal (i j : Fin 3 → ℤ) : mFourierCoeff (mFourier j) i = if i = j then 1 else 0 := by
    simpa only [ContinuousMap.inner_toLp, ← mFourier_neg, mul_comm (mFourier j _)] using!
      orthonormal_iff_ite.1 orthonormal_mFourier i j
  rw [← Complex.ofReal_inj, ← integral_complex_ofReal]
  --> ⊢ ∫ (x : Space) in region G 1, ↑(‖∑ j, z j * fourierWave x ((site G) ↑j)‖ ^ 2) = ↑(cellVolume G * ∑ j, ‖z j‖ ^ 2)
  push_cast [← Complex.mul_conj', map_sum, map_mul, conj_fourierWave, ← map_neg, sum_mul_sum,
    mul_mul_mul_comm _ (fourierWave ..), ← Fintype.sum_prod_type']
  --> ⊢ ∫ (x : Space) in region G 1, ∑ x_1, z x_1.1 * (starRingEnd ℂ) (z x_1.2) * (fourierWave x ((site G) ↑x_1.1) * fourierWave x ((site G) (-↑x_1.2))) = ↑(cellVolume G) * ∑ x, z x * (starRingEnd ℂ) (z x)
  rw [integral_finsetSum _ fun _ _ =>
    ContinuousOn.integrableOn_compact (isCompact_region ..) (by fun_prop)]
  --> ⊢ ∑ i, ∫ (a : Space) in region G 1, z i.1 * (starRingEnd ℂ) (z i.2) * (fourierWave a ((site G) ↑i.1) * fourierWave a ((site G) (-↑i.2))) ∂volume = …
  simp only [integral_const_mul,
    fun j => integral_fourierWave_mul hG (g := (fourierWave · _)) (mFourier_eq hG j), orthogonal]
  --> ⊢ ∑ x, z x.1 * (starRingEnd ℂ) (z x.2) * (↑(cellVolume G) * if ↑x.1 = ↑x.2 then 1 else 0) = …
  simp [Fintype.sum_prod_type, mul_sum, mul_comm]

theorem integral_eq_fold [NormedSpace ℝ E] {f : Space → E} (hf : Integrable f) :
    ∫ k, f k = ∫ k in region G 1, fold G f k := by
  simpa using! integral_eq_setIntegral_region_tsum hG one_pos hf

/-- **Poisson's summation formula.** -/
theorem hasSum_poisson (hg : IsSchwartz g) (hs : HasCompactSupport g) (k : Space) :
    HasSum (fun j => hat g (-site G j) * fourierWave k (site G j)) (cellVolume G * fold G g k) := by
  -- The fold is a continuous function on the torus.
  obtain ⟨F, hF⟩ : ∃ F : UnitAddTorus (Fin 3) → ℂ,
      (fun t : Fin 3 → ℝ => fold G g (∑ i, t i • G i)) = F ∘ fun t i => t i := by
    refine (Function.factorsThrough_iff _).1 fun t t' h => ?_
    --> t t' : Fin 3 → ℝ;  h : (fun i => ↑(t i)) = fun i => ↑(t' i)
    --> ⊢ fold G g (∑ i, t i • G i) = fold G g (∑ i, t' i • G i)
    choose m hm using fun i =>
      AddSubgroup.mem_zmultiples_iff.1 (QuotientAddGroup.eq.1 (congrFun h i))
    --> m : Fin 3 → ℤ;  hm : ∀ (i : Fin 3), m i • 1 = -t i + t' i
    simp only [zsmul_one] at hm
    --> hm : ∀ (i : Fin 3), ↑(m i) = -t i + t' i
    refine (fold_add_peak G g m _).symm.trans (congrArg _ ?_)
    --> ⊢ ∑ i, t i • G i + (peak G) m = ∑ i, t' i • G i
    simp [peak, latticeVector_apply, hm, ← sum_add_distrib, ← add_smul]
  lift F to C(UnitAddTorus (Fin 3), ℂ) using
    (IsOpenQuotientMap.piMap fun _ => QuotientAddGroup.isOpenQuotientMap_mk).continuous_comp_iff.1
      (((continuous_fold hG hg.continuous hs).comp (by fun_prop)).congr (congrFun hF))
  --> F : C(UnitAddTorus (Fin 3), ℂ);  hF : (fun t => fold G g (∑ i, t i • G i)) = ⇑F ∘ fun t i => ↑(t i)
  replace hF (t : Fin 3 → ℝ) : F (t ·) = _ := (congrFun hF t).symm
  -- Its Fourier coefficients are the samples of `hat g`, which are summable.
  --> hF : ∀ (t : Fin 3 → ℝ), (F fun x => ↑(t x)) = fold G g (∑ i, t i • G i)
  have coeff (j) : hat g (site G j) = cellVolume G * mFourierCoeff F j := by
    rw [← integral_fourierWave_mul hG hF, hat,
      integral_eq_fold hG (integrable_fourierWave_mul hg.integrable)]
    --> ⊢ ∫ (k : Space) in region G 1, fold G (fun p => fourierWave ((site G) j) p * g p) k = ∫ (k : Space) in region G 1, fourierWave k ((site G) j) * fold G g k
    simp only [fold, fourierWave_comm (site G j), fourierWave_add_peak hG, tsum_mul_left]
  have sum := hasSum_mFourier_series_apply_of_summable
    ((summable_mul_left_iff (mod_cast hG.ne')).1 ((summable_sites hG hg.hat).congr coeff))
    fun i => (inner ℝ (dualEdge G i) k : ℝ)
  --> sum : HasSum (fun i => mFourierCoeff (⇑F) i • (mFourier i) fun i => ↑(inner ℝ (dualEdge G i) k)) (F fun i => ↑(inner ℝ (dualEdge G i) k))
  simp only [hF, mFourier_eq hG, sum_inner_dualEdge hG] at sum
  --> sum : HasSum (fun i => mFourierCoeff (⇑F) i • fourierWave k ((site G) (-i))) (fold G g k)
  refine (Equiv.neg _).hasSum_iff.1 ((sum.mul_left _).congr_fun fun j => ?_)
  --> j : Fin 3 → ℤ
  --> ⊢ (… ∘ ⇑(Equiv.neg (Fin 3 → ℤ))) j = ↑(cellVolume G) * mFourierCoeff (⇑F) j • fourierWave k ((site G) (-j))
  simp [coeff, mul_assoc]

/-- **Bragg peaks.** The translates of a narrow function `g` don't interfere. So its fold weighs `f`
near each peak just as `g` does near the origin. -/
theorem integral_norm_fold_sq_mul (h : Separates G δ) (hg : Continuous g)
    (narrow : ∀ k, δ < ‖k‖ → g k = 0) {f : Space → ℝ} (hf : Continuous f)
    (hs : HasCompactSupport f) :
    HasIntegral (fun k => ‖fold G g k‖ ^ 2 * f k) (∫ k, ‖g k‖ ^ 2 * fold G f k) := by
  have narrow' (k) (far : δ < ‖k‖) : ‖g k‖ ^ 2 = 0 := by simp [narrow k far]
  have square (k) : ‖fold G g k‖ ^ 2 = fold G (‖g ·‖ ^ 2) k := by
    by_cases! near : ∃ m, ‖k + peak G m‖ ≤ δ
    --> near : ∃ m, ‖k + (peak G) m‖ ≤ δ
    · obtain ⟨m, near⟩ := near
      --> m : Fin 3 → ℤ;  near : ‖k + (peak G) m‖ ≤ δ
      simp only [← fold_add_peak G _ m k, h.fold_eq narrow near, h.fold_eq narrow' near]
    --> near : ∀ (m : Fin 3 → ℤ), δ < ‖k + (peak G) m‖
    · simp [fold, narrow _ (near _)]
  -- Both sides are the integral over the zone of the product of two folds.
  have both {f f' : Space → ℝ} (hf : Continuous f ∧ HasCompactSupport f)
      (hf' : Continuous f' ∧ HasCompactSupport f') :
      HasIntegral (fun k => fold G f k * f' k) (∫ k in region G 1, fold G f k * fold G f' k) :=
    have h := ((continuous_fold hG hf.1 hf.2).mul hf'.1).integrable_of_hasCompactSupport
      (μ := volume) hf'.2.mul_left
    ⟨h, (integral_eq_fold hG h).trans
      (by simp only [fold.eq_1 G (_ * _), Pi.mul_apply, fold_add_peak, tsum_mul_left]; /-> hf✝ : Continuous f✝;  hs : HasCompactSupport f✝;  f' : Space → ℝ;  hf : Continuous f ∧ HasCompactSupport f;  hf' : Continuous f' ∧ HasCompactSupport f';  h : Integrable (fold G f * f') volume  ⊢ ∫ (k : Space) in region G 1, fold G f k * ∑' (x : Fin 3 → ℤ), f' (k + (peak G) x) = ∫ (k : Space) in region G 1, fold G f k * fold G f' k -/ rfl)⟩
  have bump : Continuous (‖g ·‖ ^ 2) ∧ HasCompactSupport (‖g ·‖ ^ 2) :=
    ⟨by fun_prop, hasCompactSupport_of_vanish narrow'⟩
  exact (both bump ⟨hf, hs⟩).congr (by simp [square])
    (by simpa only [mul_comm] using (both ⟨hf, hs⟩ bump).eq)

end Jellium.Cells

end

end Jellium.Upper.Cells.Poisson

section Jellium.Upper.Cells.Window

/-!
# Fitting a lattice to the background

A crystal that is simply cut off along the faces of the background can have a surface charge, whose
Coulomb energy grows like the volume. So we let the cells fade instead. The cell at the site `R`
gets a weight `θ R`, which is a smoothed indicator of the background. In momentum space, smoothing
multiplies the background's charge by a narrow function `χ`, the *window*. By Poisson's formula, the
structure factor `∑ θ R exp (-i k R)` then consists of one copy of that product at every peak.

## Main statements

* `integral_background_mul`: the Fourier transform of a growing background concentrates at `0`.
* `exists_window`: a window can also cancel the dipole moment of a cell.
* `IsWindow.exists_weights`: the weights, with their sums and their structure factor.
-/

open MeasureTheory Filter Set Jellium.Math
open scoped Shortcuts ComplexConjugate ComplexOrder Real Topology ContDiff

noncomputable section

namespace Jellium.Cells

variable (e : Fin 3 → Space) (n : ℕ) {G : Fin 3 → Space} {δ t : ℝ} {χ ρ : Space → ℂ} {F : Space → ℝ}

/-- The volume of momentum space that the electrons would fill, for both spins together. -/
def fermiVolume : ℝ := (2 * π) ^ 3 / cellVolume e

/-- The Fourier transform of the background's charge. -/
def backgroundHat : Space → ℂ := hat (backgroundDensity e n ·)

/-- The integral of `F` against the squared Fourier transform of the background, per electron, if
the background has `1 / s` cells along each edge. -/
def backgroundMean (F : Space → ℝ) (s : ℝ) : ℝ := ∫ q, ‖backgroundHat e 1 q‖ ^ 2 * F (s • q)

/-- `χ` vanishes beyond the radius `δ`, and is the Fourier transform of a nonnegative kernel. It is
normalised so that a uniform background gives `1`. -/
structure IsWindow (δ : ℝ) (χ : Space → ℂ) : Prop where
  schwartz : IsSchwartz χ
  narrow k : δ < ‖k‖ → χ k = 0
  nonneg x : 0 ≤ hat χ x
  zero : χ 0 = (fermiVolume e)⁻¹

/-! ### A growing background -/

theorem contDiff_backgroundHat : ContDiff ℝ ∞ (backgroundHat e n) := by
  rw [backgroundHat, funext (hat_eq_fourier _)]
  --> ⊢ ContDiff ℝ ∞ fun x => FourierTransform.fourier (fun x => ↑(backgroundDensity e n x)) ((2 * π)⁻¹ • x)
  refine (Real.contDiff_fourier fun m _ => ?_).comp (contDiff_const_smul _)
  --> m : ℕ;  x✝ : ↑m ≤ ⊤  ⊢ Integrable (fun v => ‖v‖ ^ m * ‖↑(backgroundDensity e n v)‖) volume
  simp only [backgroundDensity, Complex.norm_real, norm_indicator_eq_indicator_norm,
    ← indicator_mul_right _ fun v : Space => ‖v‖ ^ m]
  --> ⊢ Integrable (fun v => (region e n).indicator (fun j => ‖j‖ ^ m * ‖1 / cellVolume e‖) v) volume
  exact
    (ContinuousOn.integrableOn_compact (isCompact_region e n) (by fun_prop)).integrable_indicator
      (measurableSet_region e n)

@[fun_prop] theorem continuous_backgroundHat : Continuous (backgroundHat e n) :=
  (contDiff_backgroundHat e n).continuous

theorem continuousAt_backgroundMean (h : ContinuousAt F 0) (bounded : ∃ C, ∀ k, ‖F k‖ ≤ C)
    (hF : Measurable F) : ContinuousAt (backgroundMean e F) 0 :=
  have ⟨C, hC⟩ := bounded
  continuousAt_of_dominated (.of_forall fun _ => Measurable.aestronglyMeasurable (by fun_prop))
    (.of_forall fun _ => .of_forall fun _ => norm_mul_le_of_le le_rfl (hC _))
    ((isCharge_background e 1).ofReal.plancherel.1.norm.mul_const C)
    (.of_forall fun q => .const_mul (h.comp_of_eq (f := (· • q)) (by fun_prop) (zero_smul ℝ q)) _)

theorem coulombHat_smul (s : ℝ) (q : Space) : coulombHat (s • q) = coulombHat q / s ^ 2 := by
  simp [coulombHat, norm_smul, mul_pow, div_div, mul_comm]

/-- The Coulomb energy of the background, per electron, grows like the square of its size. -/
theorem backgroundMean_coulombHat (s : ℝ) :
    backgroundMean e coulombHat s = backgroundMean e coulombHat 1 / s ^ 2 := by
  simp only [backgroundMean, one_smul]
  --> ⊢ ∫ (q : Space), ‖backgroundHat e 1 q‖ ^ 2 * coulombHat (s • q) = (∫ (q : Space), ‖backgroundHat e 1 q‖ ^ 2 * coulombHat q) / s ^ 2
  simp only [coulombHat_smul, mul_div, integral_div]

variable {e n} (he : 0 < cellVolume e)
include he

theorem fermiVolume_pos : 0 < fermiVolume e := by unfold fermiVolume; /-> ⊢ 0 < (2 * π) ^ 3 / cellVolume e -/ positivity

theorem backgroundHat_zero : backgroundHat e n 0 = n ^ 3 := by
  simp [backgroundHat, hat_zero, integral_complex_ofReal, backgroundDensity, measurableSet_region,
    volume_real_region n he, he.ne']

/-- An infinite background sees only the momentum `0`. The factor comes from Plancherel's
identity. -/
theorem backgroundMean_zero : backgroundMean e F 0 = fermiVolume e * F 0 := by
  have square (r) : backgroundDensity e 1 r ^ 2 = backgroundDensity e 1 r / cellVolume e := by
    by_cases h : r ∈ region e 1 <;> simp [backgroundDensity, h, field]
  simp only [backgroundMean, zero_smul, integral_mul_const, backgroundHat, Complex.norm_real,
    (isCharge_background e 1).ofReal.plancherel.eq, Real.norm_eq_abs, sq_abs, square, integral_div]
  --> ⊢ (2 * π) ^ 3 * ((∫ (a : Space), backgroundDensity e 1 a) / cellVolume e) * F 0 = fermiVolume e * F 0
  simp [backgroundDensity, measurableSet_region, volume_real_region 1 he, he.ne', fermiVolume,
    div_eq_mul_inv]

/-- All backgrounds have the same shape, so their Fourier transforms differ only in scale. -/
theorem integral_background_mul (hn : 0 < n) (F : Space → ℝ) :
    ∫ k, ‖backgroundHat e n k‖ ^ 2 * F k = n ^ 3 * backgroundMean e F (n : ℝ)⁻¹ := by
  have same (r) : backgroundDensity e n ((n : ℝ) • r) = backgroundDensity e 1 r := by
    simp [backgroundDensity, indicator, region_eq_edgeBox he, edgeBox, inner_smul_right, hn]
  have scale (k) : backgroundHat e 1 ((n : ℝ) • k) = (n ^ 3 : ℝ)⁻¹ • backgroundHat e n k := by
    simpa only [same, ← fourierWave_smul, finrank_euclideanSpace_fin] using!
      volume.integral_comp_smul_of_nonneg (fun r => fourierWave k r * backgroundDensity e n r) n
        (hR := n.cast_nonneg)
  have key := integral_smul_space (fun q => ‖backgroundHat e 1 q‖ ^ 2 * F ((n : ℝ)⁻¹ • q))
    n.cast_nonneg
  --> key : ∫ (x : Space), ‖backgroundHat e 1 (↑n • x)‖ ^ 2 * F ((↑n)⁻¹ • ↑n • x) = (∫ (x : Space), ‖backgroundHat e 1 x‖ ^ 2 * F ((↑n)⁻¹ • x)) / ↑n ^ 3
  simp (disch := positivity) only [scale, inv_smul_smul₀, norm_smul_of_nonneg, mul_pow, mul_assoc,
    integral_const_mul, eq_div_iff] at key
  --> key : (↑n ^ 3)⁻¹ ^ 2 * ((∫ (a : Space), ‖backgroundHat e n a‖ ^ 2 * F a) * ↑n ^ 3) = ∫ (x : Space), …
  rw [backgroundMean, ← key]
  --> ⊢ … = ↑n ^ 3 * ((↑n ^ 3)⁻¹ ^ 2 * ((∫ (a : Space), ‖backgroundHat e n a‖ ^ 2 * F a) * ↑n ^ 3))
  field

/-! ### Windows -/

/-- For a cell with the density `ρ`, we put the mirror image of `ρ` into the window. The smoothed
cell is then symmetric, so it has no dipole moment. -/
theorem exists_window (pos : 0 < δ) (hρ : IsSchwartz ρ) (nonneg : ∀ r, 0 ≤ ρ r)
    (total : hat ρ 0 = fermiVolume e) : ∃ χ, IsWindow e δ χ ∧ (χ * hat ρ).Even := by
  -- The autocorrelation of a narrow bump is even, and has a nonnegative Fourier transform.
  let b : ContDiffBump (0 : Space) := ⟨δ / 4, δ / 2, by positivity, by linarith⟩
  let β (k) : ℂ := b k
  have narrow (k) (far : δ / 2 < ‖k‖) : β k = 0 :=
    Complex.ofReal_eq_zero.2 (b.zero_of_le_dist (by simpa using far.le))
  have hβ : IsSchwartz β := isSchwartz_of_compact (Complex.ofRealCLM.contDiff.comp b.contDiff)
    (hasCompactSupport_of_vanish narrow)
  have even (k) : overlap β β (-k) = overlap β β k :=
    (integral_add_right_eq_self _ k).symm.trans <| congrArg _ <|
      funext fun p => by simpa only [β, Complex.conj_ofReal, add_neg_cancel_right] using mul_comm ..
  have norm : 0 < ∫ k, ‖β k‖ ^ 2 := integral_pos_of_integrable_nonneg_nonzero (x := 0)
    (hβ.continuous.norm.pow 2) hβ.integrable_sq (fun _ => sq_nonneg _)
    (by simp [β, b.one_of_mem_closedBall (Metric.mem_closedBall_self b.rIn_pos.le)])
  have := fermiVolume_pos he
  -- Two Fourier transforms mirror the density.
  --> this : 0 < fermiVolume e
  refine ⟨_, ⟨(hβ.overlap.mul hρ.hat.hat.hat).const_mul
      (((2 * π) ^ 3 * fermiVolume e ^ 2 * ∫ k, ‖β k‖ ^ 2)⁻¹ : ℝ),
    fun k far => ?_, fun x => ?_, ?_⟩, fun k => ?_⟩
  --> k : Space;  far : δ < ‖k‖
  --> ⊢ ↑((2 * π) ^ 3 * fermiVolume e ^ 2 * ∫ (k : Space), ‖β k‖ ^ 2)⁻¹ * (overlap β β k * hat (hat (hat ρ)) k) = 0
  · simp [overlap_eq_zero narrow narrow k (by linarith)]
  --> x : Space
  --> ⊢ 0 ≤ hat (fun x => ↑((2 * π) ^ 3 * fermiVolume e ^ 2 * ∫ (k : Space), ‖β k‖ ^ 2)⁻¹ * (overlap β β x * hat (hat (hat ρ)) x)) x
  · rw [hat_const_mul, ← neg_neg x,
      ← integral_hat_sub_mul hβ.overlap.integrable hρ.hat.hat.integrable]
    --> ⊢ 0 ≤ … * ∫ (x_1 : Space), hat (overlap β β) (x_1 - -x) * hat (hat ρ) x_1
    simp only [(hβ.isCharge.overlap hβ.isCharge).2, hρ.hat_hat]
    --> ⊢ 0 ≤ … * ∫ (x_1 : Space), (starRingEnd ℂ) (hat β (x_1 - -x)) * hat β (x_1 - -x) * (↑((2 * π) ^ 3) * ρ (-x_1))
    exact mul_nonneg (by positivity) (integral_nonneg fun y =>
      mul_nonneg (star_mul_self_nonneg _) (mul_nonneg (by positivity) (nonneg _)))
  --> ⊢ ↑((2 * π) ^ 3 * fermiVolume e ^ 2 * ∫ (k : Space), ‖β k‖ ^ 2)⁻¹ * (overlap β β 0 * hat (hat (hat ρ)) 0) = ↑(fermiVolume e)⁻¹
  · simp only [hρ.hat.hat_hat, neg_zero, total, overlap_zero, ← Complex.ofReal_mul]
    --> ⊢ ↑(… * ((∫ (k : Space), ‖β k‖ ^ 2) * ((2 * π) ^ 3 * fermiVolume e))) = ↑(fermiVolume e)⁻¹
    exact congrArg _ (by field)
  --> k : Space
  --> ⊢ ((fun x => ↑((2 * π) ^ 3 * fermiVolume e ^ 2 * ∫ (k : Space), ‖β k‖ ^ 2)⁻¹ * (overlap β β x * hat (hat (hat ρ)) x)) * hat ρ) (-k) = ((fun x => ↑((2 * π) ^ 3 * fermiVolume e ^ 2 * ∫ (k : Space), ‖β k‖ ^ 2)⁻¹ * (overlap β β x * hat (hat (hat ρ)) x)) * hat ρ) k
  · simp only [Pi.mul_apply, hρ.hat.hat_hat, even, neg_neg]
    --> ⊢ … * (overlap β β k * (↑((2 * π) ^ 3) * hat ρ k)) * hat ρ (-k) = … * (overlap β β k * (↑((2 * π) ^ 3) * hat ρ (-k))) * hat ρ k
    ring

namespace IsWindow

variable (h : IsWindow e δ χ)
include h

/-- The smoothed indicator of the background lies between `0` and `1`. -/
theorem hat_mem (R : Space) : hat (fun k => χ k * backgroundHat e n k) (-R) ∈ Icc 0 1 := by
  have mem (x) : backgroundDensity e n x ∈ Icc 0 (1 / cellVolume e) := by
    by_cases h : x ∈ region e n <;> simp [backgroundDensity, h, he.le]
  have nonneg (x) := mul_nonneg (h.nonneg (x - R)) (Complex.zero_le_real.2 (mem x).1)
  --> nonneg : ∀ (x : Space), 0 ≤ hat χ (x - R) * ↑(backgroundDensity e n x)
  rw [backgroundHat,
    ← integral_hat_sub_mul h.schwartz.integrable (isCharge_background e n).ofReal.1]
  --> ⊢ ∫ (x : Space), hat χ (x - R) * ↑(backgroundDensity e n x) ∈ Icc 0 1
  refine ⟨integral_nonneg nonneg,
    (integral_mono_of_nonneg (.of_forall nonneg)
      ((h.schwartz.hat.integrable.comp_sub_right R).mul_const _) (.of_forall fun x =>
        mul_le_mul_of_nonneg_left (Complex.real_le_real.2 (mem x).2) (h.nonneg _))).trans_eq ?_⟩
  --> ⊢ ∫ (a : Space), hat χ (a - R) * ↑(1 / cellVolume e) = 1
  rw [integral_mul_const, integral_sub_right_eq_self, ← hat_zero, h.schwartz.hat_hat, neg_zero,
    h.zero, fermiVolume]
  --> ⊢ ↑((2 * π) ^ 3) * ↑((2 * π) ^ 3 / cellVolume e)⁻¹ * ↑(1 / cellVolume e) = 1
  norm_cast
  --> ⊢ (2 * π) ^ 3 * ((2 * π) ^ 3 / cellVolume e)⁻¹ * (1 / cellVolume e) = 1
  field

/-- **The weights of the cells**, if they hold the fraction `t` of all the electrons. A full cell
has the weight `1 / cellVolume G`. -/
theorem exists_weights (hG : 0 < cellVolume G) (pos : 0 < δ) (apart : Separates G δ) (n : ℕ)
    (ht : t ∈ Icc 0 1) :
    letI g k := χ k * backgroundHat e n k
    ∃ θ : _ → ℝ, (∀ j, θ j ∈ Icc 0 (cellVolume G)⁻¹) ∧ HasSum θ (t * n ^ 3 / fermiVolume e) ∧
      HasSum (θ · ^ 2) (t ^ 2 / cellVolume G * ∫ k, ‖g k‖ ^ 2) ∧
      ∀ k, HasSum (fun j => θ j * fourierWave k (site G j)) (t * fold G g k) := by
  let g (k) := χ k * backgroundHat e n k
  have narrow (k) (far : δ < ‖k‖) : g k = 0 := mul_eq_zero_of_left (h.narrow k far) _
  have hg : IsSchwartz g := isSchwartz_of_compact
    (h.schwartz.temperate.1.mul (contDiff_backgroundHat e n)) (hasCompactSupport_of_vanish narrow)
  have mem (j) : hat g (-site G j) ∈ Icc 0 1 := h.hat_mem he _
  have : (cellVolume G : ℂ) ≠ 0 := mod_cast hG.ne'
  -- Apply Poisson's formula to `g`, and for the squares to its autocorrelation.
  have sum (k) :
      HasSum (fun j => (t / cellVolume G * ‖hat g (-site G j)‖ : ℝ) * fourierWave k (site G j))
        (t * fold G g k) := by
    convert! (hasSum_poisson hG hg (hasCompactSupport_of_vanish narrow) k).mul_left
      (t / cellVolume G : ℂ) using 1
    --> ⊢ … = fun i => ↑t / ↑(cellVolume G) * (hat g (-(site G) i) * fourierWave k ((site G) i))
    exacts [by simp [Complex.norm_of_nonneg' (mem _).1, mul_assoc], by field]
  have squares := hasSum_poisson hG hg.overlap
    (hasCompactSupport_of_vanish (overlap_eq_zero narrow narrow)) 0
  --> squares : HasSum (fun j => hat (overlap g g) (-(site G) j) * fourierWave 0 ((site G) j)) (↑(cellVolume G) * fold G (overlap g g) 0)
  rw [fold, tsum_eq_single 0
    fun m hm => overlap_eq_zero narrow narrow _ (by simpa using apart m hm)] at squares
  --> squares : HasSum … (↑(cellVolume G) * overlap g g (0 + (peak G) 0))
  simp only [(hg.isCharge.overlap hg.isCharge).2, fourierWave_comm 0, fourierWave_zero, mul_one,
    map_zero, add_zero, overlap_zero, Complex.conj_mul', ← Complex.ofReal_pow, ← Complex.ofReal_mul,
    Complex.hasSum_ofReal] at squares
  --> squares : HasSum (fun x => ‖hat g (-(site G) x)‖ ^ 2) (cellVolume G * ∫ (p : Space), ‖g p‖ ^ 2)
  refine ⟨_, fun j => ⟨by positivity [ht.1], ?_⟩, Complex.hasSum_ofReal.1 ?_, ?_, sum⟩
  --> j : Fin 3 → ℤ  ⊢ t / cellVolume G * ‖hat g (-(site G) j)‖ ≤ (cellVolume G)⁻¹
  · have le := (Complex.norm_of_nonneg' (mem j).1).trans_le (mem j).2
    --> le : ↑‖hat g (-(site G) j)‖ ≤ 1
    grw [ht.2, show ‖hat g (-site G j)‖ ≤ 1 from mod_cast le, mul_one, one_div]
  --> ⊢ HasSum (fun x => ↑(t / cellVolume G * ‖hat g (-(site G) x)‖)) ↑(t * ↑n ^ 3 / fermiVolume e)
  · convert! sum 0 using 1
    --> ⊢ … = fun j => ↑(t / cellVolume G * ‖hat g (-(site G) j)‖) * fourierWave 0 ((site G) j)
    · simp [fourierWave]
    --> ⊢ ↑(t * ↑n ^ 3 / fermiVolume e) = ↑t * fold G g 0
    rw [apart.fold_eq narrow (by simp [pos.le])]
    --> ⊢ ↑(t * ↑n ^ 3 / fermiVolume e) = ↑t * g 0
    simp [g, h.zero, backgroundHat_zero he, field]
  --> ⊢ HasSum (fun x => (t / cellVolume G * ‖hat g (-(site G) x)‖) ^ 2) …
  · convert! squares.mul_left ((t / cellVolume G) ^ 2) using 1
    --> ⊢ … = fun i => (t / cellVolume G) ^ 2 * ‖hat g (-(site G) i)‖ ^ 2
    exacts [by simp only [mul_pow], by field]

end IsWindow

end Jellium.Cells

end

end Jellium.Upper.Cells.Window

section Jellium.Upper.Cells.Limit

/-!
# The thermodynamic limit of a crystal

Give the cell at the site `R` the weight `θ R`, and let `S q = ∑ θ R exp (-i q R)` be the structure
factor. The energy of such a finite crystal depends on the cell only through two numbers and two
functions, which we call its *motif*. As the crystal grows, `‖S‖ ^ 2` concentrates at the peaks, so
that integrals become sums over the reciprocal lattice.

Only the peak at `0` is delicate, since the Coulomb potential is singular there. If a background of
side `n` lacks the fraction `1 - t` of its electrons, that costs `(1 - t) ^ 2 n ^ 5`. But we need
such a margin against fluctuations, whose penalty is of the order `1 / (1 - t) ^ 2`. For
`t = 1 - η / n`, both are small beside `n ^ 3`.

## Main statement

* `Motif.IsRegular.le_energy`: a lower bound for all finite crystals also bounds the energy per
  electron of the infinite one.
-/

open MeasureTheory Filter Set Jellium.Math
open scoped Shortcuts ComplexOrder Real Topology

noncomputable section

namespace Jellium.Cells

/-- What one cell of the weight `1` contributes to the energy of a crystal. We leave the factor
`1 / (2 (2 π) ^ 3)` out of all Coulomb energies. -/
@[ext] structure Motif where
  /-- Its kinetic energy. -/
  kinetic : ℝ
  /-- The Coulomb energy of its cumulant. -/
  cumulant : ℝ
  /-- The Fourier transform of its density. -/
  charge : Space → ℂ
  /-- The exchange energy of the part of its density matrix that transfers a given momentum. -/
  exchange : Space → ℝ

variable (G e : Fin 3 → Space) (n : ℕ) (U : Finset (Fin 3 → ℤ)) (θ : (Fin 3 → ℤ) → ℝ) (M : Motif)

/-- The structure factor of the sites in `U`, with the weights `θ`. -/
def structureFactor (q : Space) : ℂ := ∑ j ∈ U, θ j * fourierWave q (site G j)

/-- The energy of those cells on a background of side `n`. The density matrix is linear in a cell's
weight, and the cumulant is quadratic. -/
def Motif.finiteEnergy : ℝ :=
  (∑ j ∈ U, θ j) * M.kinetic + ((∑ j ∈ U, θ j ^ 2) * M.cumulant +
    (∫ q, coulombHat q * ‖structureFactor G U θ q * M.charge q - backgroundHat e n q‖ ^ 2) -
    ∫ q, M.exchange q * ‖structureFactor G U θ q‖ ^ 2) / (2 * (2 * π) ^ 3)

/-- The direct and exchange energies of the peak `q`. At `0` the background cancels the direct term,
and indeed `coulombHat 0 = 0`, since it divides by zero. -/
def Motif.meanField (q : Space) : ℝ := coulombHat q * ‖M.charge q‖ ^ 2 - M.exchange q

/-- The Coulomb energy of the infinite crystal, in the volume `(2 π) ^ 3`. -/
def Motif.interaction : ℝ :=
  (M.cumulant / cellVolume G + ∑' m, M.meanField (peak G m)) / (2 * (2 * π) ^ 3)

/-- The motif of a localised cell whose momenta are bounded. -/
structure Motif.IsRegular : Prop where
  density : ∃ ρ : Space → ℝ, IsSchwartz (ρ ·) ∧ 0 ≤ ρ ∧ M.charge = hat (ρ ·)
  continuous : Continuous M.exchange
  vanish : ∃ R, ∀ q, R < ‖q‖ → M.charge q = 0 ∧ M.exchange q = 0

/-- A continuous function that agrees with `coulombHat` at `0` and beyond the radius `δ`. -/
def farCoulomb (δ : ℝ) (q : Space) : ℝ := 4 * π * ‖q‖ ^ 2 / max ‖q‖ δ ^ 4

variable {G e n θ M} {δ t η : ℝ} {χ c d S : Space → ℂ} {f : Space → ℝ}

@[fun_prop] theorem measurable_coulombHat : Measurable coulombHat := by unfold coulombHat; fun_prop

/-! ### The Hartree energy -/

theorem farCoulomb_eq {q : Space} (h : q ≠ 0 → δ ≤ ‖q‖) : farCoulomb δ q = coulombHat q := by
  by_cases zero : q = 0 <;> simp [farCoulomb, coulombHat, zero, h, field]

theorem continuous_farCoulomb (pos : 0 < δ) : Continuous (farCoulomb δ) :=
  .div₀ (by fun_prop) (by fun_prop) fun _ => by positivity

@[fun_prop] theorem continuous_structureFactor : Continuous (structureFactor G U θ) := by
  unfold structureFactor; /-> ⊢ Continuous fun q => ∑ j ∈ U, ↑(θ j) * fourierWave q ((site G) j) -/ fun_prop

/-- Summable weights may be cut off far away, by dominated convergence. -/
theorem tendsto_integral_structureFactor (hθ : Summable θ)
    (hS : ∀ q, HasSum (fun j => θ j * fourierWave q (site G j)) (S q))
    (hc : Integrable fun q => f q * ‖c q‖ ^ 2) (hd : Integrable fun q => f q * ‖d q‖ ^ 2)
    (measurable : Measurable f ∧ Measurable c ∧ Measurable d := by and_intros <;> fun_prop) :
    Tendsto (fun U => ∫ q, f q * ‖structureFactor G U θ q * c q - d q‖ ^ 2) atTop
      (𝓝 (∫ q, f q * ‖S q * c q - d q‖ ^ 2)) := by
  obtain ⟨_, _, _⟩ := measurable
  --> left✝¹ : Measurable f;  left✝ : Measurable c;  right✝ : Measurable d
  refine tendsto_integral_filter_of_dominated_convergence _
    (.of_forall fun _ => Measurable.aestronglyMeasurable (by fun_prop))
    (.of_forall fun U => .of_forall fun q => ?_)
    (((hc.norm.const_mul ((∑' j, ‖θ j‖) ^ 2)).fun_add hd.norm).const_mul 2)
    (.of_forall fun q => (((Tendsto.mul_const _ (hS q)).sub_const _).norm.pow 2).const_mul _)
  --> U : Finset (Fin 3 → ℤ);  q : Space
  --> ⊢ ‖…‖ ≤ 2 * ((∑' (j : Fin 3 → ℤ), ‖θ j‖) ^ 2 * ‖f q * ‖c q‖ ^ 2‖ + ‖f q * ‖d q‖ ^ 2‖)
  have le : ‖structureFactor G U θ q‖ ≤ ∑' j, ‖θ j‖ :=
    (norm_sum_le_of_le _ (by simp)).trans (hθ.norm.sum_le_tsum U (by simp))
  simp only [norm_mul, norm_pow, norm_norm]
  --> ⊢ ‖f q‖ * … ≤ 2 * ((∑' (j : Fin 3 → ℤ), ‖θ j‖) ^ 2 * (‖f q‖ * ‖c q‖ ^ 2) + ‖f q‖ * ‖d q‖ ^ 2)
  grw [norm_sub_le, norm_mul, le, add_sq_le]
  --> ⊢ ‖f q‖ * (2 * (((∑' (j : Fin 3 → ℤ), ‖θ j‖) * ‖c q‖) ^ 2 + ‖d q‖ ^ 2)) ≤ …
  exact le_of_eq (by ring)

/-- **A symmetric cloud screens a point charge.** If the cloud has the Fourier transform `c`, then
the Coulomb energy of the two, per mode, is bounded and tends to `0` at long wavelengths. -/
theorem screening (hc : IsSchwartz c) (hs : HasCompactSupport c) (even : c.Even) :
    letI F q := coulombHat q * ‖c q - c 0‖ ^ 2
    ContinuousAt F 0 ∧ ∃ C, ∀ q, ‖F q‖ ≤ C := by
  have eq (q) : coulombHat q * ‖c q - c 0‖ ^ 2 = 4 * π * (‖q‖⁻¹ * ‖c q - c 0‖) ^ 2 := by
    rw [coulombHat]
    --> ⊢ 4 * π / ‖q‖ ^ 2 * ‖c q - c 0‖ ^ 2 = 4 * π * (‖q‖⁻¹ * ‖c q - c 0‖) ^ 2
    ring
  simp only [eq]
  --> ⊢ ContinuousAt (fun q => 4 * π * (‖q‖⁻¹ * ‖c q - c 0‖) ^ 2) 0 ∧ ∃ C, ∀ (q : Space), ‖4 * π * (‖q‖⁻¹ * ‖c q - c 0‖) ^ 2‖ ≤ C
  constructor
  -- An even function has no slope at the origin.
  --> ⊢ ContinuousAt (fun q => 4 * π * (‖q‖⁻¹ * ‖c q - c 0‖) ^ 2) 0
  · have mirror := fderiv_comp_smul (f := c) (x := 0) (-1 : ℝ)
    --> mirror : fderiv ℝ (fun x => c (-1 • x)) 0 = -1 • fderiv ℝ c (-1 • 0)
    simp only [neg_one_smul, even _, neg_zero] at mirror
    --> mirror : fderiv ℝ (fun x => c x) 0 = -fderiv ℝ c 0
    have flat : fderiv ℝ c 0 = 0 := by linear_combination (norm := module) (2⁻¹ : ℝ) • mirror
    simpa [ContinuousAt, flat] using
      ((hasFDerivAt_iff_tendsto.1 (hc.differentiable 0).hasFDerivAt).pow 2).const_mul (4 * π)
  --> ⊢ ∃ C, ∀ (q : Space), ‖4 * π * (‖q‖⁻¹ * ‖c q - c 0‖) ^ 2‖ ≤ C
  obtain ⟨K, hK⟩ := hc.temperate.1.lipschitzWith_of_hasCompactSupport hs (by simp)
  --> K : NNReal;  hK : LipschitzWith K c
  refine ⟨4 * π * K ^ 2, fun q => ?_⟩
  --> q : Space  ⊢ ‖4 * π * (‖q‖⁻¹ * ‖c q - c 0‖) ^ 2‖ ≤ 4 * π * ↑K ^ 2
  grw [Real.norm_of_nonneg (by positivity), hK.norm_sub_le, sub_zero, mul_left_comm, inv_mul_le_one,
    mul_one]

namespace IsWindow

variable (h : IsWindow e δ χ) (apart : Separates G δ)
include h

/-- Once a window cuts it off, a continuous function has a limit in the growing background. -/
theorem continuousAt_backgroundMean (hf : Continuous f) :
    ContinuousAt (backgroundMean e fun q => ‖χ q‖ ^ 2 * f q) 0 :=
  have continuous := (h.schwartz.continuous.norm.pow 2).mul hf
  Cells.continuousAt_backgroundMean e continuous.continuousAt
    (continuous.bounded_above_of_compact_support
      (hasCompactSupport_of_vanish (R := δ) (by simp +contextual [h.narrow]))) continuous.measurable

include apart

/-- The Hartree energy of a mode splits into that of the other peaks, the mismatch between the
smoothed cells and the background `d`, and the missing charge. Young's inequality, with the
parameter `η`, takes care of the cross terms. -/
theorem hartree_le (ht : t ∈ Icc 0 1) (hη : 0 < η) (c d : Space → ℂ) (q : Space) :
    letI S := fold G (fun k => χ k * d k) q
    coulombHat q * ‖t * S * c q - d q‖ ^ 2 ≤ (1 + η) * (‖S‖ ^ 2 * (farCoulomb δ q * ‖c q‖ ^ 2)) +
      2 * (1 + η⁻¹) * (‖d q‖ ^ 2 * (coulombHat q * ‖χ q * c q - 1‖ ^ 2) +
        (1 - t) ^ 2 * (‖d q‖ ^ 2 * coulombHat q)) := by
  have := coulombHat_nonneg q
  --> this : 0 ≤ coulombHat q
  have small : ‖(t : ℂ)‖ ≤ 1 := (Complex.norm_of_nonneg ht.1).trans_le ht.2
  obtain near | far := le_or_gt ‖q‖ δ
  -- Near the origin there is only the central peak.
  --> near : ‖q‖ ≤ δ
  · refine le_add_of_nonneg_of_le (by unfold farCoulomb; positivity) ?_
    --> ⊢ coulombHat q * ‖↑t * fold G (fun k => χ k * d k) q * c q - d q‖ ^ 2 ≤ 2 * (1 + η⁻¹) * (‖d q‖ ^ 2 * (coulombHat q * ‖χ q * c q - 1‖ ^ 2) + (1 - t) ^ 2 * (‖d q‖ ^ 2 * coulombHat q))
    grw [apart.fold_eq (by simp +contextual [h.narrow]) near, ← inv_pos.2 hη,
      show t * (χ q * d q) * c q - d q = d q * (t * (χ q * c q - 1) - (1 - t : ℝ)) by
        push_cast; ring, norm_mul,
      norm_sub_le, norm_mul, small, Complex.norm_of_nonneg (sub_nonneg.2 ht.2), mul_pow, add_sq_le]
    --> ⊢ coulombHat q * (‖d q‖ ^ 2 * (2 * ((1 * ‖χ q * c q - 1‖) ^ 2 + (1 - t) ^ 2))) ≤ 2 * (1 + 0) * …
    exact le_of_eq (by ring)
  -- Elsewhere the window vanishes.
  --> far : δ < ‖q‖
  grw [farCoulomb_eq fun _ => far.le, h.narrow q far, norm_sub_le, norm_mul, norm_mul, small,
    add_sq, two_mul_le_add_mul_sq hη, ← sq_nonneg (1 - t), ← one_le_two (α := ℝ)]
  --> ⊢ coulombHat q * ((1 * ‖fold G (fun k => χ k * d k) q‖ * ‖c q‖) ^ 2 + (η * (1 * ‖fold G (fun k => χ k * d k) q‖ * ‖c q‖) ^ 2 + η⁻¹ * ‖d q‖ ^ 2) + ‖d q‖ ^ 2) ≤ (1 + η) * (‖fold G (fun k => χ k * d k) q‖ ^ 2 * (coulombHat q * ‖c q‖ ^ 2)) + 1 * (1 + η⁻¹) * (‖d q‖ ^ 2 * (coulombHat q * ‖0 * c q - 1‖ ^ 2) + 0 * (‖d q‖ ^ 2 * coulombHat q))
  exact le_of_eq (by simp; /-> ⊢ coulombHat q * ((‖fold G (fun k => χ k * d k) q‖ * ‖c q‖) ^ 2 + (η * (‖fold G (fun k => χ k * d k) q‖ * ‖c q‖) ^ 2 + η⁻¹ * ‖d q‖ ^ 2) + ‖d q‖ ^ 2) = … + (1 + η⁻¹) * (‖d q‖ ^ 2 * coulombHat q) -/ ring)

variable (he : 0 < cellVolume e) (hG : 0 < cellVolume G) (hn : 0 < n)
include he hG hn

/-- The integral of `f` against the squared structure factor of a crystal of side `n`. -/
theorem hasIntegral_peaks (hf : Continuous f) (hs : HasCompactSupport f) :
    HasIntegral (fun q => ‖fold G (fun k => χ k * backgroundHat e n k) q‖ ^ 2 * f q)
      (n ^ 3 * backgroundMean e (fun q => ‖χ q‖ ^ 2 * fold G f q) (n : ℝ)⁻¹) :=
  (integral_norm_fold_sq_mul hG apart (h.schwartz.continuous.mul (continuous_backgroundHat e n))
      (by simp +contextual [h.narrow]) hf hs).congr (fun _ => rfl) <|
    (integral_background_mul he hn _).symm.trans (congrArg _ (funext fun _ => by simp; /-> ⊢ ‖backgroundHat e n x✝‖ ^ 2 * (‖χ x✝‖ ^ 2 * fold G f x✝) = (‖χ x✝‖ * ‖backgroundHat e n x✝‖) ^ 2 * fold G f x✝ -/ ring))

end IsWindow

/-! ### The limit -/

namespace Motif

variable (G e M δ χ) in
/-- Our bound on the energy per electron of a crystal of side `1 / s`, with the window `χ`. Its
terms are the kinetic energy, the cumulants, exchange, and the three parts of `hartree_le`. -/
def estimate (η s : ℝ) : ℝ :=
  letI t := 1 - η * s
  letI mean (f : Space → ℝ) := backgroundMean e (fun q => ‖χ q‖ ^ 2 * f q) s
  t / fermiVolume e * M.kinetic +
    (t ^ 2 * (mean 1 / cellVolume G * M.cumulant - mean (fold G M.exchange)) +
      (1 + η) * mean (fold G fun q => farCoulomb δ q * ‖M.charge q‖ ^ 2) +
      2 * (1 + η⁻¹) * backgroundMean e (fun q => coulombHat q * ‖χ q * M.charge q - 1‖ ^ 2) s +
      2 * (η + 1) * η * backgroundMean e coulombHat 1) / (2 * (2 * π) ^ 3)

namespace IsRegular

variable (hM : M.IsRegular)
include hM

theorem isSchwartz : IsSchwartz M.charge := have ⟨_, h, _, eq⟩ := hM.density; eq ▸ h.hat

theorem hasCompactSupport_exchange : HasCompactSupport M.exchange :=
  hM.vanish.elim fun _ h => hasCompactSupport_of_vanish (h · · |>.2)

theorem direct (pos : 0 < δ) :
    letI f q := farCoulomb δ q * ‖M.charge q‖ ^ 2
    Continuous f ∧ HasCompactSupport f :=
  ⟨(continuous_farCoulomb pos).mul (hM.isSchwartz.continuous.norm.pow 2),
    hM.vanish.elim fun R h => hasCompactSupport_of_vanish (R := R) (by simp +contextual [h])⟩

variable (he : 0 < cellVolume e) (hG : 0 < cellVolume G)
include he hG

/-- A number `a` below the energies of all finite crystals is also below our estimate. -/
theorem le_estimate (hχ : IsWindow e δ χ) (pos : 0 < δ) (apart : Separates G δ) (hη : 0 < η)
    (large : η ≤ n) {a C : ℝ} (screened : ∀ q, ‖coulombHat q * ‖χ q * M.charge q - 1‖ ^ 2‖ ≤ C)
    (finite : ∀ U θ, (∀ j, θ j ∈ Icc 0 (cellVolume G)⁻¹) →
      ∑ j ∈ U, θ j ≤ (1 - η / n) * n ^ 3 / fermiVolume e → a ≤ M.finiteEnergy G e n U θ) :
    a ≤ n ^ 3 * M.estimate G e δ χ η (n : ℝ)⁻¹ := by
  have hn : 0 < n := mod_cast hη.trans_le large
  have ht : 1 - η / n ∈ Icc 0 1 := ⟨by bound, sub_le_self _ (by positivity)⟩
  obtain ⟨θ, mem, total, squares, hS⟩ := hχ.exists_weights he hG pos apart n ht
  --> θ : (Fin 3 → ℤ) → ℝ;  mem : ∀ (j : Fin 3 → ℤ), θ j ∈ Icc 0 (cellVolume G)⁻¹
  --> total : HasSum θ ((1 - η / ↑n) * ↑n ^ 3 / fermiVolume e)
  --> squares : HasSum (fun x => θ x ^ 2) ((1 - η / ↑n) ^ 2 / cellVolume G * ∫ (k : Space), ‖(fun k => χ k * backgroundHat e n k) k‖ ^ 2)
  --> hS : ∀ (k : Space), HasSum (fun j => ↑(θ j) * fourierWave k ((site G) j)) (↑(1 - η / ↑n) * fold G (fun k => χ k * backgroundHat e n k) k)
  obtain ⟨ρ, hρ, -, eq⟩ := hM.density
  --> ρ : Space → ℝ;  hρ : IsSchwartz fun x => ↑(ρ x);  eq : M.charge = hat fun x => ↑(ρ x)
  have hX := hM.continuous
  --> hX : Continuous M.exchange
  have := hM.isSchwartz.continuous
  --> this : Continuous M.charge
  have := hχ.schwartz.continuous
  --> this : Continuous χ
  have background := (isCharge_background e n).repulsion_self.1
  -- Let the finite set of sites grow.
  --> background : Integrable (fun q => coulombHat q * ‖hat (fun x => ↑(backgroundDensity e n x)) q‖ ^ 2) volume
  have hartree := tendsto_integral_structureFactor (c := M.charge) (d := backgroundHat e n)
    total.summable hS (eq ▸ hρ.isCharge.of_ofReal.repulsion_self.1) background
  --> hartree : Tendsto (fun U => ∫ (q : Space), coulombHat q * ‖structureFactor G U θ q * M.charge q - backgroundHat e n q‖ ^ 2) atTop (𝓝 (∫ (q : Space), coulombHat q * ‖↑(1 - η / ↑n) * fold G (fun k => χ k * backgroundHat e n k) q * M.charge q - backgroundHat e n q‖ ^ 2))
  have exchange := tendsto_integral_structureFactor (f := M.exchange) (c := 1) (d := 0)
    total.summable hS
    (by simpa using hX.integrable_of_hasCompactSupport hM.hasCompactSupport_exchange) (by simp)
  --> exchange : Tendsto (fun U => ∫ (q : Space), M.exchange q * ‖structureFactor G U θ q * 1 q - 0 q‖ ^ 2) atTop (𝓝 (∫ (q : Space), M.exchange q * ‖↑(1 - η / ↑n) * fold G (fun k => χ k * backgroundHat e n k) q * 1 q - 0 q‖ ^ 2))
  simp only [Pi.one_apply, Pi.zero_apply, mul_one, sub_zero] at exchange
  --> exchange : Tendsto (fun U => ∫ (q : Space), M.exchange q * ‖structureFactor G U θ q‖ ^ 2) atTop (𝓝 (∫ (q : Space), M.exchange q * ‖…‖ ^ 2))
  grw [ge_of_tendsto' ((Tendsto.mul_const _ total).add
    ((((Tendsto.mul_const _ squares).add hartree).sub exchange).div_const _)) fun U =>
      finite U θ mem (sum_le_hasSum U (fun j _ => (mem j).1) total)]
  -- Integrate the bound on the Hartree energy of each mode.
  have mean {F} (h) : HasIntegral _ _ := ⟨h, integral_background_mul he hn F⟩
  --> mean : ∀ {F : Space → ℝ}, Integrable (fun x => ‖backgroundHat e n x‖ ^ 2 * F x) volume → HasIntegral (fun x => ‖backgroundHat e n x‖ ^ 2 * F x) (↑n ^ 3 * backgroundMean e F (↑n)⁻¹)
  --> ⊢ (long)
  have bound := ((hχ.hasIntegral_peaks apart he hG hn (hM.direct pos).1 (hM.direct pos).2).const_mul
      (1 + η)).add <|
    .const_mul (c := 2 * (1 + η⁻¹)) <|
    .add (mean ((isCharge_background e n).ofReal.plancherel.1.mul_bdd
        (Measurable.aestronglyMeasurable (by fun_prop)) (.of_forall screened)))
      ((mean (background.congr (.of_forall fun _ => mul_comm ..))).const_mul
        ((1 - (1 - η / n)) ^ 2))
  grw [integral_mono_of_nonneg (.of_forall fun q => mul_nonneg (coulombHat_nonneg q) (sq_nonneg _))
      bound.1 (.of_forall (hχ.hartree_le apart ht hη _ _)),
    bound.eq, backgroundMean_coulombHat]
  simp only [norm_mul, mul_pow, mul_comm (M.exchange _), mul_assoc, integral_const_mul,
    (hχ.hasIntegral_peaks apart he hG hn hX hM.hasCompactSupport_exchange).eq,
    Complex.norm_of_nonneg ht.1, ← mul_comm (‖backgroundHat e n _‖ ^ 2),
    integral_background_mul he hn, estimate, Pi.one_apply, mul_one]
  exact le_of_eq (by field)

/-- **The thermodynamic limit.** Suppose that `n ^ 3 * b` bounds the energy of every finite crystal
that has at most the fraction `t` of the electrons, up to a penalty `K / (1 - t) ^ 2`. Then `b` is
at most the energy per electron of the infinite, neutral crystal. -/
theorem le_energy (neutral : M.charge 0 = fermiVolume e) {b K : ℝ}
    (finite : ∀ᶠ n : ℕ in atTop, ∀ t < 1, ∀ U θ,
      (∀ j, θ j ∈ Icc 0 (cellVolume G)⁻¹) → ∑ j ∈ U, θ j ≤ t * n ^ 3 / fermiVolume e →
      n ^ 3 * b - K / (1 - t) ^ 2 ≤ M.finiteEnergy G e n U θ) :
    b ≤ (M.kinetic + M.interaction G) / fermiVolume e := by
  obtain ⟨ρ, hρ, nonneg, eq⟩ := hM.density
  --> ρ : Space → ℝ;  hρ : IsSchwartz fun x => ↑(ρ x);  nonneg : 0 ≤ ρ;  eq : M.charge = hat fun x => ↑(ρ x)
  obtain ⟨δ, pos, apart⟩ := exists_separates hG
  --> δ : ℝ;  pos : δ > 0;  apart : Separates G δ
  obtain ⟨χ, hχ, even⟩ := exists_window he pos hρ (by simpa) (eq ▸ neutral)
  --> χ : Space → ℂ;  hχ : IsWindow e δ χ;  even : Function.Even (χ * hat fun x => ↑(ρ x))
  have volume := fermiVolume_pos he
  --> volume : 0 < fermiVolume e
  have cloud := hχ.schwartz.mul hM.isSchwartz
  --> cloud : IsSchwartz fun x => χ x * M.charge x
  obtain ⟨small, C, hC⟩ :=
    screening cloud (hasCompactSupport_of_vanish hχ.narrow).mul_right (eq ▸ even)
  --> small : ContinuousAt (fun q => coulombHat q * ‖χ q * M.charge q - χ 0 * M.charge 0‖ ^ 2) 0;  C : ℝ
  --> hC : ∀ (q : Space), ‖(fun q => coulombHat q * ‖χ q * M.charge q - χ 0 * M.charge 0‖ ^ 2) q‖ ≤ C
  simp only [show χ 0 * M.charge 0 = 1 by rw [hχ.zero, neutral]; norm_cast; field] at small hC
  -- First let the crystal grow.
  --> small : ContinuousAt (fun q => coulombHat q * ‖χ q * M.charge q - 1‖ ^ 2) 0
  --> hC : ∀ (q : Space), ‖coulombHat q * ‖χ q * M.charge q - 1‖ ^ 2‖ ≤ C
  have infinite (η) (hη : 0 < η) : b ≤ M.estimate G e δ χ η 0 + K / η ^ 2 * 0 := by
    have := continuousAt_backgroundMean e small ⟨C, hC⟩
      (measurable_coulombHat.mul ((cloud.continuous.measurable.sub_const 1).norm.pow_const 2))
    --> this : ContinuousAt (backgroundMean e fun q => coulombHat q * ‖χ q * M.charge q - 1‖ ^ 2) 0
    have := hχ.continuousAt_backgroundMean continuous_one
    --> this : ContinuousAt (backgroundMean e fun q => ‖χ q‖ ^ 2 * 1 q) 0
    have := hχ.continuousAt_backgroundMean ((hM.direct pos).elim (continuous_fold hG))
    --> this : ContinuousAt (backgroundMean e fun q => ‖χ q‖ ^ 2 * fold G (fun q => farCoulomb δ q * ‖M.charge q‖ ^ 2) q) 0
    have := hχ.continuousAt_backgroundMean
      (continuous_fold hG hM.continuous hM.hasCompactSupport_exchange)
    --> this : ContinuousAt (backgroundMean e fun q => ‖χ q‖ ^ 2 * fold G M.exchange q) 0
    have limit : ContinuousAt (fun s => M.estimate G e δ χ η s + K / η ^ 2 * s) 0 := by
      unfold estimate
      fun_prop
    refine ge_of_tendsto (limit.tendsto.comp tendsto_inv_atTop_nhds_zero_nat) ?_
    --> ⊢ ∀ᶠ (c : ℕ) in atTop, b ≤ ((fun s => estimate G e M δ χ η s + K / η ^ 2 * s) ∘ fun n => (↑n)⁻¹) c
    filter_upwards [finite, tendsto_natCast_atTop_atTop.eventually_ge_atTop η] with n finite large
    --> n : ℕ
    --> finite : ∀ t < 1, ∀ (U : Finset (Fin 3 → ℤ)) (θ : (Fin 3 → ℤ) → ℝ), (∀ (j : Fin 3 → ℤ), θ j ∈ Icc 0 (cellVolume G)⁻¹) → ∑ j ∈ U, θ j ≤ t * ↑n ^ 3 / fermiVolume e → ↑n ^ 3 * b - K / (1 - t) ^ 2 ≤ finiteEnergy G e n U θ M
    --> large : η ≤ ↑n  ⊢ b ≤ ((fun s => estimate G e M δ χ η s + K / η ^ 2 * s) ∘ fun n => (↑n)⁻¹) n
    have hn := hη.trans_le large
    --> hn : 0 < ↑n
    have key := hM.le_estimate he hG hχ pos apart hη large hC
      (finite _ (sub_lt_self _ (by positivity)))
    --> key : ↑n ^ 3 * b - K / (1 - (1 - η / ↑n)) ^ 2 ≤ ↑n ^ 3 * estimate G e M δ χ η (↑n)⁻¹
    rw [sub_sub_cancel, sub_le_iff_le_add, ← le_div_iff₀' (by positivity)] at key
    --> key : b ≤ (↑n ^ 3 * estimate G e M δ χ η (↑n)⁻¹ + K / (η / ↑n) ^ 2) / ↑n ^ 3
    exact key.trans_eq (by dsimp only [Function.comp]; /-> ⊢ (↑n ^ 3 * estimate G e M δ χ η (↑n)⁻¹ + K / (η / ↑n) ^ 2) / ↑n ^ 3 = estimate G e M δ χ η (↑n)⁻¹ + K / η ^ 2 * (↑n)⁻¹ -/ field)
  -- The mismatch has gone, so we can let `η` tend to `0`.
  have same (m) : farCoulomb δ (peak G m) = coulombHat (peak G m) :=
    farCoulomb_eq fun ne => by linarith [apart m (by contrapose! ne; /-> m : Fin 3 → ℤ;  ne : m = 0  ⊢ (peak G) m = 0 -/ simp [ne])]
  simp only [estimate, backgroundMean_zero he, show coulombHat 0 = 0 by simp [coulombHat], zero_mul,
    mul_zero, fold, zero_add, same, hχ.zero,
    Complex.norm_of_nonneg (inv_pos.2 volume).le] at infinite
  obtain ⟨R, vanish⟩ := hM.vanish
  --> R : ℝ;  vanish : ∀ (q : Space), R < ‖q‖ → M.charge q = 0 ∧ M.exchange q = 0
  obtain ⟨s, far⟩ := exists_finset_peaks hG R
  --> s : Finset (Fin 3 → ℤ);  far : ∀ m ∉ s, R < ‖(peak G) m‖
  unfold interaction meanField
  --> ⊢ b ≤ (M.kinetic + (M.cumulant / cellVolume G + ∑' (m : Fin 3 → ℤ), (coulombHat ((peak G) m) * ‖M.charge ((peak G) m)‖ ^ 2 - M.exchange ((peak G) m))) / (2 * (2 * π) ^ 3)) / fermiVolume e
  rw [Summable.tsum_sub]
  --> ⊢ b ≤ (M.kinetic + (M.cumulant / cellVolume G + (∑' (b : Fin 3 → ℤ), coulombHat ((peak G) b) * ‖M.charge ((peak G) b)‖ ^ 2 - ∑' (b : Fin 3 → ℤ), M.exchange ((peak G) b))) / (2 * (2 * π) ^ 3)) / fermiVolume e
  · exact (le_of_forall_pos infinite).trans_eq (by rw [Pi.one_apply]; field)
  --> ⊢ Summable fun m => coulombHat ((peak G) m) * ‖M.charge ((peak G) m)‖ ^ 2
  all_goals exact summable_of_ne_finset_zero (s := s) fun m hm => by simp [vanish _ (far m hm)]

end IsRegular

end Motif

end Jellium.Cells

end

end Jellium.Upper.Cells.Limit

section Jellium.Upper.Cells.Families

/-!
# Bounded convergence in a ball

The orbitals of a metal are discontinuous in momentum space, and so are those on a mesh. We only
assume that they are bounded, measurable and zero outside a ball (`IsConfined`). Smooth orbitals can
approach them almost everywhere, within common bounds (`ConfinedFamily`). This kind of convergence
is preserved by continuous maps and by overlaps, and it lets us pass to the limit in integrals
against the Coulomb potential (`ConfinedFamily.continuousAt_integral`).
-/

open MeasureTheory Filter Metric Jellium.Math
open scoped Shortcuts ComplexConjugate Topology ContDiff

namespace Jellium.Cells

variable {α ι E F H : Type} [TopologicalSpace α] [NormedAddCommGroup E] [NormedAddCommGroup F]
  [NormedAddCommGroup H] {a₀ : α} {w : Space → ℝ}

/-- A bounded measurable function that vanishes outside a ball. -/
structure IsConfined (f : Space → E) : Prop where
  measurable : StronglyMeasurable f
  bounded : ∃ C, ∀ k, ‖f k‖ ≤ C
  vanish : ∃ R, ∀ k, R < ‖k‖ → f k = 0

/-- As `a` tends to `a₀`, the functions `f a` stay bounded and tend to `f a₀` almost everywhere. -/
structure BoundedFamily (f : α → Space → E) (a₀ : α) : Prop where
  measurable a : StronglyMeasurable (f a)
  bounded : ∃ C, ∀ᶠ a in 𝓝 a₀, ∀ k, ‖f a k‖ ≤ C
  continuousAt : ∀ᵐ k, ContinuousAt (f · k) a₀

/-- A bounded family, whose members near `a₀` vanish outside one ball. -/
structure ConfinedFamily (f : α → Space → E) (a₀ : α) : Prop extends BoundedFamily f a₀ where
  vanish : ∃ R, ∀ᶠ a in 𝓝 a₀, ∀ k, R < ‖k‖ → f a k = 0

theorem locallyIntegrable_coulombHat : LocallyIntegrable coulombHat := fun q =>
  have pos : 0 < ‖q‖ + 1 := by positivity
  ⟨closedBall 0 (‖q‖ + 1), closedBall_mem_nhds_of_mem (by simp),
    (Integrable.of_integral_ne_zero
      ((integral_coulombHat_near pos).trans_ne (by positivity))).integrableOn.congr_fun
      (fun _ => by simp +contextual) measurableSet_closedBall⟩

/-- The constant family. -/
theorem IsConfined.family {f : Space → E} (h : IsConfined f) (a₀ : α) :
    ConfinedFamily (fun _ => f) a₀ :=
  ⟨⟨fun _ => h.1, by simpa using h.2, .of_forall fun _ => continuousAt_const⟩, by simpa using h.3⟩

/-- A family of constant functions. -/
theorem BoundedFamily.const {c : α → E} (h : ContinuousAt c a₀) :
    BoundedFamily (fun a _ => c a) a₀ :=
  ⟨fun _ => stronglyMeasurable_const, by simpa using! h.norm.isBoundedUnder_le,
    .of_forall fun _ => h⟩

variable {f : α → Space → E} {g : α → Space → F}

theorem BoundedFamily.comp_add (h : BoundedFamily f a₀) (q : Space) :
    BoundedFamily (fun a k => f a (k + q)) a₀ :=
  ⟨fun a => (h.1 a).comp_measurable (by fun_prop), h.2.imp fun _ h => h.mono fun _ h _ => h _,
    (measurePreserving_add_right volume q).quasiMeasurePreserving.ae h.3⟩

namespace ConfinedFamily

theorem isConfined (h : ConfinedFamily f a₀) : IsConfined (f a₀) :=
  ⟨h.measurable a₀, h.bounded.imp fun _ => (·.self_of_nhds), h.vanish.imp fun _ => (·.self_of_nhds)⟩

/-- A continuous function of two families is confined, if it vanishes with the first. -/
theorem map₂ [ProperSpace E] [ProperSpace F] (hf : ConfinedFamily f a₀) (hg : BoundedFamily g a₀)
    (Φ : E → F → H) (hΦ : Continuous fun p : E × F => Φ p.1 p.2 := by fun_prop)
    (zero : ∀ y, Φ 0 y = 0 := by simp) : ConfinedFamily (fun a k => Φ (f a k) (g a k)) a₀ := by
  obtain ⟨A, hA⟩ := hf.bounded
  --> A : ℝ;  hA : ∀ᶠ (a : α) in 𝓝 a₀, ∀ (k : Space), ‖f a k‖ ≤ A
  obtain ⟨B, hB⟩ := hg.bounded
  --> B : ℝ;  hB : ∀ᶠ (a : α) in 𝓝 a₀, ∀ (k : Space), ‖g a k‖ ≤ B
  obtain ⟨C, hC⟩ :=
    ((isCompact_closedBall 0 A).prod (isCompact_closedBall 0 B)).exists_bound_of_continuousOn
      hΦ.continuousOn
  --> C : ℝ;  hC : ∀ x ∈ closedBall 0 A ×ˢ closedBall 0 B, ‖Φ x.1 x.2‖ ≤ C
  refine ⟨⟨fun a => hΦ.comp_stronglyMeasurable ((hf.measurable a).prodMk (hg.measurable a)),
      ⟨C, ?_⟩, ?_⟩,
    hf.vanish.imp fun _ h => h.mono fun _ h k far => by rw [h k far, zero]⟩
  --> ⊢ ∀ᶠ (a : α) in 𝓝 a₀, ∀ (k : Space), ‖Φ (f a k) (g a k)‖ ≤ C
  · filter_upwards [hA, hB] with a hA hB k using hC (_, _) (by simp [hA, hB])
  --> ⊢ ∀ᵐ (k : Space), ContinuousAt (fun x => Φ (f x k) (g x k)) a₀
  · filter_upwards [hf.continuousAt, hg.continuousAt] with k using hΦ.continuousAt.comp₂

theorem map [ProperSpace E] (h : ConfinedFamily f a₀) (Φ : E → H) (hΦ : Continuous Φ := by fun_prop)
    (zero : Φ 0 = 0 := by simp) : ConfinedFamily (fun a k => Φ (f a k)) a₀ :=
  h.map₂ h.1 (fun x _ => Φ x) hΦ.fst' fun _ => zero

/-- Finitely many families have common bounds. -/
theorem pi [Fintype ι] {f : ι → α → Space → ℂ} (h : ∀ i, ConfinedFamily (f i) a₀) :
    ConfinedFamily (fun a k i => f i a k) a₀ := by
  choose C hC using (h · |>.bounded)
  --> C : ι → ℝ;  hC : ∀ (x : ι), ∀ᶠ (a : α) in 𝓝 a₀, ∀ (k : Space), ‖f x a k‖ ≤ C x
  choose R hR using (h · |>.vanish)
  --> R : ι → ℝ;  hR : ∀ (x : ι), ∀ᶠ (a : α) in 𝓝 a₀, ∀ (k : Space), R x < ‖k‖ → f x a k = 0
  have le (x : ι → ℝ) (i) : x i ≤ ‖x‖ := (le_abs_self _).trans (norm_le_pi_norm x i)
  exact ⟨⟨fun a =>
        (measurable_pi_iff.2 fun i => ((h i).measurable a).measurable).stronglyMeasurable,
      ⟨‖C‖, (eventually_all.2 hC).mono fun a h k =>
        (pi_norm_le_iff_of_nonneg (norm_nonneg C)).2 fun i => (h i k).trans (le C i)⟩,
      (eventually_all.2 (h · |>.continuousAt)).mono fun _ => continuousAt_pi.2⟩,
    ‖R‖, (eventually_all.2 hR).mono fun a h k far => funext fun i => h i k ((le R i).trans_lt far)⟩

/-- Times a locally integrable weight, the family has an integrable majorant. -/
theorem dominated [NormedSpace ℝ E] (h : ConfinedFamily f a₀) (hw : LocallyIntegrable w) :
    ∃ B : Space → ℝ, Integrable B ∧ ∀ᶠ a in 𝓝 a₀, ∀ᵐ k, ‖w k • f a k‖ ≤ B k := by
  obtain ⟨C, hC⟩ := h.bounded
  --> C : ℝ;  hC : ∀ᶠ (a : α) in 𝓝 a₀, ∀ (k : Space), ‖f a k‖ ≤ C
  obtain ⟨R, hR⟩ := h.vanish
  --> R : ℝ;  hR : ∀ᶠ (a : α) in 𝓝 a₀, ∀ (k : Space), R < ‖k‖ → f a k = 0
  refine ⟨_, ((hw.integrableOn_isCompact (isCompact_closedBall 0 R)).integrable_indicator
    measurableSet_closedBall).norm.mul_const C, ?_⟩
  --> ⊢ ∀ᶠ (a : α) in 𝓝 a₀, ∀ᵐ (k : Space), ‖w k • f a k‖ ≤ ‖(closedBall 0 R).indicator w k‖ * C
  filter_upwards [hC, hR] with a hC hR
  --> a : α;  hC : ∀ (k : Space), ‖f a k‖ ≤ C;  hR : ∀ (k : Space), R < ‖k‖ → f a k = 0
  filter_upwards with k
  --> k : Space
  obtain near | far := le_or_gt ‖k‖ R
  --> near : ‖k‖ ≤ R
  · grw [norm_smul, hC, Set.indicator_of_mem (by simpa)]
  --> far : R < ‖k‖
  · simp [hR, far]

variable [FirstCountableTopology α]

/-- **Bounded convergence**, with a locally integrable weight. -/
theorem continuousAt_integral [NormedSpace ℝ E] (h : ConfinedFamily f a₀)
    (hw : LocallyIntegrable w) : ContinuousAt (fun a => ∫ k, w k • f a k) a₀ :=
  have ⟨_, hB, le⟩ := h.dominated hw
  continuousAt_of_dominated
    (.of_forall fun a => hw.aestronglyMeasurable.smul (h.measurable a).aestronglyMeasurable) le hB
    (h.continuousAt.mono fun k h => h.const_smul (w k))

theorem continuousAt_total [NormedSpace ℝ E] (h : ConfinedFamily f a₀) :
    ContinuousAt (fun a => ∫ k, f a k) a₀ := by
  simpa using h.continuousAt_integral (locallyIntegrable_const 1)

/-- The overlaps of two confined families form another one. -/
theorem overlap {f g : α → Space → ℂ} (hf : ConfinedFamily f a₀) (hg : ConfinedFamily g a₀) :
    ConfinedFamily (fun a => overlap (f a) (g a)) a₀ := by
  obtain ⟨C, hC⟩ := hg.bounded
  --> C : ℝ;  hC : ∀ᶠ (a : α) in 𝓝 a₀, ∀ (k : Space), ‖g a k‖ ≤ C
  obtain ⟨B, hB, le⟩ := hf.dominated (locallyIntegrable_const 1)
  --> B : Space → ℝ;  hB : Integrable B volume;  le : ∀ᶠ (a : α) in 𝓝 a₀, ∀ᵐ (k : Space), ‖1 • f a k‖ ≤ B k
  obtain ⟨R, hR⟩ := hf.vanish
  --> R : ℝ;  hR : ∀ᶠ (a : α) in 𝓝 a₀, ∀ (k : Space), R < ‖k‖ → f a k = 0
  obtain ⟨S, hS⟩ := hg.vanish
  --> S : ℝ;  hS : ∀ᶠ (a : α) in 𝓝 a₀, ∀ (k : Space), S < ‖k‖ → g a k = 0
  refine ⟨⟨fun a => .integral_prod_right (Measurable.stronglyMeasurable ?_), ⟨∫ k, B k * C, ?_⟩,
    .of_forall fun q => (hf.map₂ (hg.comp_add q) (conj · * ·)).continuousAt_total⟩, 2 * max R S, ?_⟩
  --> a : α  ⊢ Measurable (Function.uncurry fun x y => (starRingEnd ℂ) (f a y) * g a (y + x))
  · have := (hf.measurable a).measurable
    --> this : Measurable (f a)
    have := (hg.measurable a).measurable
    --> this : Measurable (g a)
    fun_prop
  --> ⊢ ∀ᶠ (a : α) in 𝓝 a₀, ∀ (k : Space), ‖Cells.overlap (f a) (g a) k‖ ≤ ∫ (k : Space), B k * C
  · filter_upwards [hC, le] with a hC le q
    --> a : α;  hC : ∀ (k : Space), ‖g a k‖ ≤ C;  le : ∀ᵐ (k : Space), ‖1 • f a k‖ ≤ B k;  q : Space
    --> ⊢ ‖Cells.overlap (f a) (g a) q‖ ≤ ∫ (k : Space), B k * C
    exact norm_integral_le_of_norm_le (hB.mul_const C)
      (le.mono fun k le => norm_mul_le_of_le (by simpa using le) (hC _))
  --> ⊢ ∀ᶠ (a : α) in 𝓝 a₀, ∀ (k : Space), 2 * max R S < ‖k‖ → Cells.overlap (f a) (g a) k = 0
  · filter_upwards [hR, hS] with a hR hS using overlap_eq_zero (by grind) (by grind)

end ConfinedFamily

/-! ### Smoothing -/

variable [NormedSpace ℝ E] {f : Space → E} (b : ContDiffBump (0 : Space)) {C R : ℝ}

/-- The average of the translates of `f`, weighted by the bump `b`. -/
noncomputable def smear (f : Space → E) (k : Space) : E := ∫ y, b.normed volume y • f (k - y)

theorem hasIntegral_normed : HasIntegral (b.normed volume) 1 :=
  ⟨b.integrable_normed, b.integral_normed⟩

theorem norm_smear_le (h : ∀ k, ‖f k‖ ≤ C) (k : Space) : ‖smear b f k‖ ≤ C :=
  have sum := (hasIntegral_normed b).mul_const C
  (norm_integral_le_of_norm_le sum.1 (.of_forall fun y => by
    --> ⊢ ‖b.normed volume y • f (k - y)‖ ≤ b.normed volume y * C
    have := b.nonneg_normed (μ := volume) y
    --> this : 0 ≤ b.normed volume y
    grw [norm_smul_of_nonneg this, h])).trans_eq (sum.eq.trans (one_mul C))

theorem smear_eq_zero (h : ∀ k, R < ‖k‖ → f k = 0) (k : Space) (far : R + b.rOut < ‖k‖) :
    smear b f k = 0 := integral_eq_zero_of_ae <| .of_forall fun y =>
  smul_eq_zero.2 <| or_iff_not_imp_left.2 fun ne => h _ <| by
    --> ⊢ R < ‖k - y‖
    linarith [mem_ball_zero_iff.1 (b.support_normed_eq.le ne), norm_sub_norm_le k y]

namespace IsConfined

variable (h : IsConfined f)
include h

theorem integrable_smul (hw : LocallyIntegrable w) : Integrable fun k => w k • f k :=
  have ⟨_, hB, le⟩ := (h.family ()).dominated hw
  hB.mono' (hw.aestronglyMeasurable.smul h.1.aestronglyMeasurable) le.self_of_nhds

theorem integrable : Integrable f := by simpa using h.integrable_smul (locallyIntegrable_const 1)

omit [NormedSpace ℝ E] in
theorem map [ProperSpace E] (Φ : E → H) (hΦ : Continuous Φ := by fun_prop)
    (zero : Φ 0 = 0 := by simp) : IsConfined fun k => Φ (f k) :=
  ((h.family ()).map Φ hΦ zero).isConfined

theorem integrable_smear (k : Space) : Integrable fun y => b.normed volume y • f (k - y) :=
  b.hasCompactSupport_normed.convolutionExists_left (.lsmul ℝ ℝ) b.continuous_normed
    h.integrable.locallyIntegrable k

theorem contDiff_smear : ContDiff ℝ ∞ (smear b f) :=
  b.hasCompactSupport_normed.contDiff_convolution_left (.lsmul ℝ ℝ) b.contDiff_normed
    h.integrable.locallyIntegrable

protected theorem smear : IsConfined (smear b f) :=
  ⟨(h.contDiff_smear b).continuous.stronglyMeasurable, h.bounded.imp fun _ => norm_smear_le b,
    h.vanish.elim fun _ h => ⟨_, smear_eq_zero b h⟩⟩

variable [FiniteDimensional ℝ E]

/-- Jensen's inequality, for the square of a linear function `L`. -/
theorem sq_smear_le [NormedSpace ℝ H] [CompleteSpace H] (L : E → H) (hL : IsLinearMap ℝ L) (k) :
    ‖L (smear b f k)‖ ^ 2 ≤ smear b (‖L <| f ·‖ ^ 2) k := by
  obtain ⟨L, rfl⟩ : ∃ L' : E →L[ℝ] H, L' = L := ⟨(hL.mk' L).toContinuousLinearMap, rfl⟩
  let mean := smear b (‖L <| f ·‖) k
  have first : HasIntegral _ mean := .of_integrable ((h.map (‖L ·‖)).integrable_smear b k)
  --> first : HasIntegral (fun y => b.normed volume y • (fun x => ‖L (f x)‖) (k - y)) mean
  have second := HasIntegral.of_integrable ((h.map (‖L ·‖ ^ 2)).integrable_smear b k)
  --> second : HasIntegral (fun y => b.normed volume y • ‖L (f (k - y))‖ ^ 2) (∫ (x : Space), b.normed volume x • ‖L (f (k - x))‖ ^ 2)
  have variance := (first.mul_const (2 * mean)).le
    (second.add ((hasIntegral_normed b).mul_const (mean ^ 2))) fun y => by
      --> y : Space
      --> ⊢ b.normed volume y • (fun x => ‖L (f x)‖) (k - y) * (2 * mean) ≤ b.normed volume y • ‖L (f (k - y))‖ ^ 2 + b.normed volume y * mean ^ 2
      simp only [smul_eq_mul]
      --> ⊢ b.normed volume y * ‖L (f (k - y))‖ * (2 * mean) ≤ b.normed volume y * ‖L (f (k - y))‖ ^ 2 + b.normed volume y * mean ^ 2
      linarith [mul_nonneg (b.nonneg_normed (μ := volume) y) (sq_nonneg (‖L (f (k - y))‖ - mean))]
  --> variance : mean * (2 * mean) ≤ (∫ (x : Space), b.normed volume x • ‖L (f (k - x))‖ ^ 2) + 1 * mean ^ 2
  grw [smear, ← L.integral_comp_comm (h.integrable_smear b k),
    norm_integral_le_of_norm_le first.1
      (.of_forall (by simp [norm_smul_of_nonneg (b.nonneg_normed _)])), first.eq, smear]
  --> ⊢ mean ^ 2 ≤ ∫ (y : Space), b.normed volume y • ‖L (f (k - y))‖ ^ 2
  linarith

/-- **Narrower and narrower averages tend to the function**, by Lebesgue's differentiation
theorem. -/
theorem exists_family :
    ∃ g : ℝ → Space → E, ConfinedFamily g 0 ∧ g 0 = f ∧ ∀ ε > 0, ∃ b, g ε = smear b f := by
  choose! b outer inner using
    show ∀ ε > 0, ∃ b : ContDiffBump (0 : Space), ε = b.rOut ∧ b.rOut ≤ 2 * b.rIn from
      fun ε pos => ⟨⟨_, ε, half_pos pos, half_lt_self pos⟩, rfl, by linarith⟩
  --> b : ℝ → ContDiffBump 0;  outer : ∀ ε > 0, ε = (b ε).rOut;  inner : ∀ ε > 0, (b ε).rOut ≤ 2 * (b ε).rIn
  obtain ⟨R, hR⟩ := h.vanish
  --> R : ℝ;  hR : ∀ (k : Space), R < ‖k‖ → f k = 0
  refine ⟨fun ε => if 0 < ε then smear (b ε) f else f,
    ⟨⟨fun ε => ?_, h.bounded.imp fun C hC => .of_forall fun ε => ?_, ?_⟩, R + 1, ?_⟩, by simp,
    fun ε pos => ⟨_, ite_eq_left pos⟩⟩
  --> ε : ℝ  ⊢ StronglyMeasurable (if 0 < ε then smear (b ε) f else f)
  · split; /-> h✝ : 0 < ε  ⊢ StronglyMeasurable (smear (b ε) f) -/ exacts [(h.smear _).1, h.1]
  --> C : ℝ;  hC : ∀ (k : Space), ‖f k‖ ≤ C;  ε : ℝ
  --> ⊢ ∀ (k : Space), ‖(if 0 < ε then smear (b ε) f else f) k‖ ≤ C
  · split; /-> h✝ : 0 < ε  ⊢ ∀ (k : Space), ‖smear (b ε) f k‖ ≤ C -/ exacts [norm_smear_le _ hC, hC]
  --> ⊢ ∀ᵐ (k : Space), ContinuousAt (fun x => (if 0 < x then smear (b x) f else f) k) 0
  · filter_upwards [ContDiffBump.ae_convolution_tendsto_right_of_locallyIntegrable (l := 𝓝[>] 0)
      (tendsto_nhdsWithin_congr outer continuousWithinAt_id) (eventually_nhdsWithin_of_forall inner)
      h.integrable.locallyIntegrable] with k hk
    --> k : Space
    --> hk : Tendsto (fun i => convolution ((b i).normed volume) f (ContinuousLinearMap.lsmul ℝ ℝ) volume k) (𝓝[>] 0) (𝓝 (f k))
    simp only [ContinuousAt, ite_apply, lt_irrefl, ite_false]
    --> ⊢ Tendsto (fun x => if 0 < x then smear (b x) f k else f k) (𝓝 0) (𝓝 (f k))
    exact .if hk tendsto_const_nhds
  --> ⊢ ∀ᶠ (a : ℝ) in 𝓝 0, ∀ (k : Space), R + 1 < ‖k‖ → (if 0 < a then smear (b a) f else f) k = 0
  · filter_upwards [eventually_lt_nhds one_pos] with ε small k far
    --> ε : ℝ;  small : ε < 1;  k : Space;  far : R + 1 < ‖k‖  ⊢ (if 0 < ε then smear (b ε) f else f) k = 0
    split
    --> h✝ : 0 < ε  ⊢ smear (b ε) f k = 0
    exacts [smear_eq_zero _ hR k (by grind), hR k (by linarith)]

end IsConfined

end Jellium.Cells

end Jellium.Upper.Cells.Families

section Jellium.Upper.Cells.Bloch

/-!
# The energy of a crystal of cells, in momentum space

Orbital `i` of the cell at the origin has the amplitude `φ k σ i` for the momentum `k` and the spin
`σ`, and the other cells have its translates. The amplitudes at the momenta `k + G`, for all peaks
`G`, are the coefficients of a Bloch function, whose Wannier function is that orbital. All the
translates are orthonormal if the Bloch functions at each `k` are. We ask only for Bessel's
inequality (`IsBloch`).

The density matrix of the crystal joins the momenta that differ by a peak. We call its part with a
given difference a *diagonal*. Each diagonal has a direct and an exchange energy, as in the theory
of Hartree and Fock, and the cumulant of a cell adds the correlations.

This file defines the energy per electron (`Cell.crystalEnergy`). It shows that the energy depends
continuously on the amplitudes, and not at all on their unit of momentum. `Bound.lean` proves that
it is an upper bound.
-/

open MeasureTheory Finset Filter Jellium.Math Jellium.Fock
open scoped Shortcuts ComplexInnerProductSpace ComplexConjugate Real Topology

noncomputable section

namespace Jellium.Cells

variable {ι α : Type} [Fintype ι] (G e : Fin 3 → Space) (φ : Space → Bool → ι → ℂ)

/-- The amplitudes `φ` have bounded momenta, and the Bloch functions of each quasimomentum `k`
satisfy Bessel's inequality. They needn't be continuous, so a Fermi surface is allowed. -/
structure IsBloch : Prop where
  confined : IsConfined φ
  bessel (k : Space) (z : ι → ℂ) (s : Finset (Fin 3 → ℤ)) :
    ∑ m ∈ s, ∑ σ, ‖∑ i, φ (k + peak G m) σ i * z i‖ ^ 2 ≤ ∑ i, ‖z i‖ ^ 2

/-- The Fourier transform of the product of the orbitals `i` and `j`. -/
def transition (i j : ι) (q : Space) : ℂ := ∑ σ, overlap (φ · σ i) (φ · σ j) q

/-- The integral of `conj (f p) * f p'` against the Coulomb potential of the momentum `p' - p`. -/
def exchangeIntegral (f : Space → ℂ) : ℝ := ∫ q, coulombHat q * (overlap f f q).re

namespace Cell

variable [LinearOrder ι] (C : Cell ι)

/-- The one-body density matrix, which is the mean of `c†ᵢ cⱼ`. -/
def matrix (i j : ι) : ℂ := ⟪annihilator i C.state, annihilator j C.state⟫

/-- The mean of `c†ᵢ c†ₖ cₗ cⱼ`, less its direct and exchange terms. -/
def cumulant (i j k l : ι) : ℂ :=
  ⟪annihilator k (annihilator i C.state), annihilator l (annihilator j C.state)⟫ -
    C.matrix i j * C.matrix k l + C.matrix i l * C.matrix k j

/-- The density matrix between the momentum `p` with spin `σ`, and `p + q` with spin `τ`. -/
def diagonal (σ τ : Bool) (q p : Space) : ℂ := ⟪C.remove (φ p σ), C.remove (φ (p + q) τ)⟫

/-- The integral of the momentum distribution of spin `σ`. -/
def filling (σ : Bool) : ℝ := ∫ p, ‖C.remove (φ p σ)‖ ^ 2

/-- What the cumulant adds to the structure factor at the momentum `q`. -/
def correlation (q : Space) : ℝ :=
  (∑ i, ∑ j, ∑ k, ∑ l, C.cumulant i j k l * (transition φ i j q * conj (transition φ l k q))).re

/-- The terms of the energy, for the state `C` in the orbitals `φ`. -/
def motif : Motif where
  kinetic := (∑ σ, ∫ p, ‖p‖ ^ 2 * ‖C.remove (φ p σ)‖ ^ 2) / 2
  cumulant := ∫ q, coulombHat q * C.correlation φ q
  charge q := ∑ σ, ∫ p, C.diagonal φ σ σ q p
  exchange q := ∑ σ, ∑ τ, exchangeIntegral (C.diagonal φ σ τ q)

/-- The unit of momentum for which the crystal has one electron in each cell `e` of the
background. -/
def unit : ℝ := (fermiVolume e / ∑ σ, C.filling φ σ) ^ (3⁻¹ : ℝ)

/-- **The energy per electron** of the crystal, once it is scaled to the density of the
background. -/
def crystalEnergy : ℝ :=
  (C.unit e φ ^ 2 * (C.motif φ).kinetic + C.unit e φ * (C.motif φ).interaction G) /
    ∑ σ, C.filling φ σ

@[simp] theorem remove_zero : C.remove 0 = 0 := by simp [remove]

theorem inner_remove (f g : ι → ℂ) :
    ⟪C.remove f, C.remove g⟫ = ∑ i, ∑ j, C.matrix i j * (conj (f i) * g j) := by
  simp only [remove, field_apply, inner_sum_smul, matrix]

/-- The cumulant at two points, in terms of its matrix elements. -/
theorem connected_eq (f g : ι → ℂ) :
    C.connected f g =
      ∑ i, ∑ j, ∑ k, ∑ l, C.cumulant i j k l * (conj (f i) * f j * (conj (g k) * g l)) := by
  have twice : field annihilator g (C.remove f) =
      ∑ i, f i • ∑ k, g k • annihilator k (annihilator i C.state) := by
    rw [remove, field_apply _ f, map_sum]
    --> ⊢ ∑ x, ((field annihilator) g) (f x • (annihilator x) C.state) = …
    exact sum_congr rfl fun _ _ => by rw [map_smul, field_apply]
  have cross : ⟪C.remove f, C.remove g⟫ * ⟪C.remove g, C.remove f⟫ =
      ∑ i, ∑ j, ∑ k, ∑ l,
        C.matrix i l * (conj (f i) * g l) * (C.matrix k j * (conj (g k) * f j)) := by
    simp only [inner_remove, ← sum_mul, ← mul_sum]
    --> ⊢ (∑ i, ∑ j, C.matrix i j * ((starRingEnd ℂ) (f i) * g j)) * ∑ i, ∑ j, C.matrix i j * ((starRingEnd ℂ) (g i) * f j) = (∑ i, ∑ i_1, C.matrix i i_1 * ((starRingEnd ℂ) (f i) * g i_1)) * ∑ i, ∑ i_1, C.matrix i_1 i * ((starRingEnd ℂ) (g i_1) * f i)
    exact congrArg _ sum_comm
  rw [← inner_conj_symm (C.remove g), Complex.mul_conj'] at cross
  --> cross : ↑‖⟪C.remove f, C.remove g⟫‖ ^ 2 = …
  push_cast [Cell.connected, connected, ← remove.eq_1, cross]
  --> ⊢ ↑‖((field annihilator) g) (C.remove f)‖ ^ 2 - ↑‖C.remove f‖ ^ 2 * ↑‖C.remove g‖ ^ 2 + ∑ i, ∑ j, ∑ k, ∑ l, C.matrix i l * ((starRingEnd ℂ) (f i) * g l) * (C.matrix k j * ((starRingEnd ℂ) (g k) * f j)) = …
  simp only [norm_sq_eq_inner, twice, inner_sum_smul, inner_remove, sum_mul]
  --> ⊢ ∑ x, ∑ x_1, ∑ x_2, ∑ i, ⟪(annihilator x_2) ((annihilator x) C.state), (annihilator i) ((annihilator x_1) C.state)⟫ * ((starRingEnd ℂ) (g x_2) * g i) * ((starRingEnd ℂ) (f x) * f x_1) - ∑ x, ∑ i, C.matrix x i * ((starRingEnd ℂ) (f x) * f i) * ∑ i, ∑ j, C.matrix i j * ((starRingEnd ℂ) (g i) * g j) + … = …
  simp only [mul_sum, ← sum_sub_distrib, ← sum_add_distrib, cumulant]
  congr! 4
  --> x✝³ : ι;  a✝³ : x✝³ ∈ univ;  x✝² : ι;  a✝² : x✝² ∈ univ;  x✝¹ : ι;  a✝¹ : x✝¹ ∈ univ;  x✝ : ι
  --> a✝ : x✝ ∈ univ  ⊢ (long)
  ring

theorem filling_nonneg (σ : Bool) : 0 ≤ C.filling φ σ := integral_nonneg fun _ => sq_nonneg _

variable {G e φ}

/-- A diagonal has no energy if its momentum exceeds the diameter of the orbitals. -/
theorem motif_eq_zero {R : ℝ} (h : ∀ k, R < ‖k‖ → φ k = 0) (q : Space) (far : 2 * R < ‖q‖) :
    (C.motif φ).charge q = 0 ∧ (C.motif φ).exchange q = 0 := by
  have zero (σ τ p) : C.diagonal φ σ τ q p = 0 := by
    obtain h | h := eq_zero_or_eq_zero h far p <;> simp [diagonal, h]
  simp [motif, exchangeIntegral, overlap, zero]

/-! ### Dilation -/

variable {s : ℝ} (hs : 0 < s)
include hs

private theorem integral_dilate {E : Type} [NormedAddCommGroup E] [NormedSpace ℝ E]
    (f : Space → E) : ∫ k, f (s⁻¹ • k) = s ^ 3 • ∫ k, f k := by
  simpa using volume.integral_comp_inv_smul_of_nonneg f hs.le

theorem filling_dilate (σ : Bool) : C.filling (fun k => φ (s⁻¹ • k)) σ = s ^ 3 * C.filling φ σ :=
  integral_dilate hs fun p => ‖C.remove (φ p σ)‖ ^ 2

/-- If all momenta grow by the factor `s`, then each term of the energy gains a power of `s`. -/
theorem motif_dilate :
    C.motif (fun k => φ (s⁻¹ • k)) =
      ⟨s ^ 5 * (C.motif φ).kinetic, s ^ 7 * (C.motif φ).cumulant,
        fun q => s ^ 3 • (C.motif φ).charge (s⁻¹ • q),
        fun q => s ^ 4 * (C.motif φ).exchange (s⁻¹ • q)⟩ := by
  have weight {w : Space → ℝ} {c : ℝ} (h : ∀ k, w k = c * w (s⁻¹ • k)) (f : Space → ℝ) :
      ∫ k, w k * f (s⁻¹ • k) = c * (s ^ 3 * ∫ k, w k * f k) := by
    simp only [← smul_eq_mul (s ^ 3), ← integral_dilate hs, ← integral_const_mul, ← mul_assoc, ← h]
  have square := weight (w := (‖·‖ ^ 2)) (c := s ^ 2)
    fun _ => by rw [norm_smul_of_nonneg (by positivity)]; /-> x✝ : Space  ⊢ ‖x✝‖ ^ 2 = s ^ 2 * (s⁻¹ * ‖x✝‖) ^ 2 -/ field
  --> square : ∀ (f : Space → ℝ), ∫ (k : Space), ‖k‖ ^ 2 * f (s⁻¹ • k) = s ^ 2 * (s ^ 3 * ∫ (k : Space), ‖k‖ ^ 2 * f k)
  have coulomb := weight (w := coulombHat) (c := s⁻¹ ^ 2) fun _ => by rw [coulombHat_smul]; /-> x✝ : Space  ⊢ coulombHat x✝ = s⁻¹ ^ 2 * (coulombHat x✝ / s⁻¹ ^ 2) -/ field
  --> coulomb : ∀ (f : Space → ℝ), ∫ (k : Space), coulombHat k * f (s⁻¹ • k) = s⁻¹ ^ 2 * (s ^ 3 * ∫ (k : Space), coulombHat k * f k)
  have overlaps (f g : Space → ℂ) (q) :
      overlap (fun k => f (s⁻¹ • k)) (fun k => g (s⁻¹ • k)) q = s ^ 3 • overlap f g (s⁻¹ • q) := by
    simp only [overlap, ← integral_dilate hs, smul_add]
  have diagonals (σ τ q) :
      C.diagonal (fun k => φ (s⁻¹ • k)) σ τ q = fun p => C.diagonal φ σ τ (s⁻¹ • q) (s⁻¹ • p) :=
    funext fun _ => by simp only [diagonal, smul_add]
  have correlations (q) :
      C.correlation (fun k => φ (s⁻¹ • k)) q = s ^ 3 * (s ^ 3 * C.correlation φ (s⁻¹ • q)) := by
    simp only [correlation, transition, fun σ i j => overlaps (φ · σ i) (φ · σ j), ← smul_sum,
      RCLike.conj_smul, mul_smul_comm, smul_mul_assoc, Complex.smul_re, smul_eq_mul]
  simp only [motif, exchangeIntegral, diagonals, overlaps, correlations, integral_dilate hs,
    Complex.smul_re, smul_eq_mul, mul_left_comm (coulombHat _), integral_const_mul, coulomb,
    fun f => coulomb fun q => (overlap f f q).re, fun σ => square fun p => ‖C.remove (φ p σ)‖ ^ 2,
    ← mul_sum, ← smul_sum]
  congr! 1 <;> field_simp

/-- If all momenta grow by the factor `s`, then the Coulomb energy per volume grows by `s ^ 4`. -/
theorem interaction_dilate :
    (C.motif fun k => φ (s⁻¹ • k)).interaction (s • G) = s ^ 4 * (C.motif φ).interaction G := by
  have term (q) : (C.motif fun k => φ (s⁻¹ • k)).meanField (s • q) =
      s ^ 4 * (C.motif φ).meanField q := by
    simp only [C.motif_dilate hs, Motif.meanField, inv_smul_smul₀ hs.ne', coulombHat_smul,
      norm_smul_of_nonneg (pow_pos hs 3).le]
    --> ⊢ coulombHat q / s ^ 2 * (s ^ 3 * ‖(motif φ C).charge q‖) ^ 2 - s ^ 4 * (motif φ C).exchange q = s ^ 4 * (coulombHat q * ‖(motif φ C).charge q‖ ^ 2 - (motif φ C).exchange q)
    field
  simp only [Motif.interaction, peak_smul, term, tsum_mul_left, cellVolume_smul G hs]
  --> ⊢ ((motif (fun k => φ (s⁻¹ • k)) C).cumulant / (s ^ 3 * cellVolume G) + s ^ 4 * ∑' (x : Fin 3 → ℤ), (motif φ C).meanField ((peak G) x)) / (2 * (2 * π) ^ 3) = s ^ 4 * (((motif φ C).cumulant / cellVolume G + ∑' (x : Fin 3 → ℤ), (motif φ C).meanField ((peak G) x)) / (2 * (2 * π) ^ 3))
  rw [C.motif_dilate hs]
  --> ⊢ ({ kinetic := s ^ 5 * (motif φ C).kinetic, cumulant := s ^ 7 * (motif φ C).cumulant, charge := fun q => s ^ 3 • (motif φ C).charge (s⁻¹ • q), exchange := fun q => s ^ 4 * (motif φ C).exchange (s⁻¹ • q) }.cumulant / (s ^ 3 * cellVolume G) + …) / (2 * (2 * π) ^ 3) = …
  field

end Cell

/-! ### Continuity -/

namespace ConfinedFamily

variable {G e} [TopologicalSpace α] [FirstCountableTopology α] [LinearOrder ι] {a₀ : α}
  {φ : α → Space → Bool → ι → ℂ} (h : ConfinedFamily φ a₀) (C : Cell ι)
include h

theorem continuousAt_filling (σ : Bool) : ContinuousAt (fun a => C.filling (φ a) σ) a₀ :=
  (h.map fun x => ‖C.remove (x σ)‖ ^ 2).continuousAt_total

theorem correlation : ConfinedFamily (fun a => C.correlation (φ a)) a₀ :=
  (pi fun x : Bool × ι × ι => (h.map (· x.1 x.2.1)).overlap (h.map (· x.1 x.2.2))).map fun T =>
    (∑ i, ∑ j, ∑ k, ∑ l, C.cumulant i j k l * ((∑ σ, T (σ, i, j)) * conj (∑ σ, T (σ, l, k)))).re

/-- The terms of a diagonal are continuous, even if its momentum `q` moves with the amplitudes. -/
theorem continuousAt_diagonal {q : α → Space} (hq : BoundedFamily (fun a p => φ a (p + q a)) a₀) :
    ContinuousAt (fun a => (C.motif (φ a)).charge (q a)) a₀ ∧
    ContinuousAt (fun a => (C.motif (φ a)).exchange (q a)) a₀ :=
  have diagonal (σ τ) := h.map₂ hq fun x y => ⟪C.remove (x σ), C.remove (y τ)⟫
  ⟨tendsto_finsetSum univ fun σ _ => (diagonal σ σ).continuousAt_total,
    tendsto_finsetSum univ fun σ _ => tendsto_finsetSum univ fun τ _ =>
      (((diagonal σ τ).overlap (diagonal σ τ)).map Complex.re).continuousAt_integral
        locallyIntegrable_coulombHat⟩

/-- **The energy is continuous** in the amplitudes, under bounded convergence. -/
theorem continuousAt_crystalEnergy (hG : 0 < cellVolume G) (pos : 0 < ∑ σ, C.filling (φ a₀) σ) :
    ContinuousAt (fun a => C.crystalEnergy G e (φ a)) a₀ := by
  obtain ⟨R, hR⟩ := h.vanish
  --> R : ℝ;  hR : ∀ᶠ (a : α) in 𝓝 a₀, ∀ (k : Space), R < ‖k‖ → φ a k = 0
  have number := tendsto_finsetSum univ fun σ _ => h.continuousAt_filling C σ
  --> number : Tendsto (fun b => ∑ c, Cell.filling (φ b) C c) (𝓝 a₀) (𝓝 (∑ c, (fun a => Cell.filling (φ a) C c) a₀))
  have unit : ContinuousAt (fun a => C.unit e (φ a)) a₀ :=
    (tendsto_const_nhds.div number pos.ne').rpow_const (by simp)
  have kinetic := tendsto_finsetSum univ fun σ _ =>
    (h.map fun x => ‖C.remove (x σ)‖ ^ 2).continuousAt_integral
      (continuous_norm.pow 2).locallyIntegrable
  --> kinetic : Tendsto (fun b => ∑ c, ∫ (k : Space), ((fun a => ‖a‖) ^ 2) k • ‖C.remove (φ b k c)‖ ^ 2) (𝓝 a₀) (𝓝 (∑ c, (fun a => ∫ (k : Space), ((fun a => ‖a‖) ^ 2) k • ‖C.remove (φ a k c)‖ ^ 2) a₀))
  have cumulant := (h.correlation C).continuousAt_integral locallyIntegrable_coulombHat
  --> cumulant : ContinuousAt (fun a => ∫ (k : Space), coulombHat k • Cell.correlation (φ a) C k) a₀
  have peaks := continuousAt_tsum_peaks hG (F := fun a => (C.motif (φ a)).meanField)
    (fun q => (h.continuousAt_diagonal C (h.comp_add q)).elim
      fun h => ((h.norm.pow 2).const_mul _).sub) (hR.mono fun a zero q (far : 2 * R < _) => by
        --> a : α;  zero : ∀ (k : Space), R < ‖k‖ → φ a k = 0;  q : Space;  far : 2 * R < ‖q‖
        --> ⊢ (Cell.motif (φ a) C).meanField q = 0
        simp [Motif.meanField, C.motif_eq_zero zero q far])
  --> peaks : ContinuousAt (fun a => ∑' (m : Fin 3 → ℤ), (Cell.motif (φ a) C).meanField ((peak G) m)) a₀
  exact (((unit.pow 2).mul (kinetic.div_const 2)).add
    (unit.mul (((cumulant.div_const _).add peaks).div_const _))).div number pos.ne'

end ConfinedFamily

end Jellium.Cells

end

end Jellium.Upper.Cells.Bloch

section Jellium.Upper.Cells.Crystal

/-!
# The energy of a finite crystal

Smooth amplitudes `φ` of bounded momentum are the Fourier transforms of rapidly decaying orbitals
`w`. We put a copy of the cell on each of finitely many sites `R`, with the orbitals
`√(θ R) w (r - R)`. This file connects the formulas of `Finite.lean`, which are in real space, with
those of `Bloch.lean`. Every step is a case of Plancherel's identity.

## Main statements

* `IsBloch.isBessel`: Bessel's inequality for each quasimomentum implies it for the translates.
* `energy_translates`: their energy is `Motif.finiteEnergy`.
* `isRegular_motif`: the motif is regular enough for the thermodynamic limit.
-/

open MeasureTheory Finset Filter Jellium.Math
open scoped Shortcuts ComplexInnerProductSpace ComplexConjugate Real

noncomputable section

namespace Jellium.Cells

variable {ι : Type} [Fintype ι]

/-- `w` is a Schwartz function, whose unitary Fourier transform is `φ`. -/
structure IsWave (w φ : Space → ℂ) : Prop where
  schwartz : IsSchwartz w
  eq k : hat w k = √((2 * π) ^ 3) * φ k

/-! ### Plancherel's identity for one cell -/

section Waves

variable {w w' φ φ' : Space → ℂ}

theorem exists_isWave (h : IsSchwartz φ) : ∃ w, IsWave w φ :=
  (h.const_mul _).exists_hat.imp fun _ h => ⟨h.1, congrFun h.2⟩

namespace IsWave

theorem isSchwartz (h : IsWave w φ) : IsSchwartz φ :=
  (h.1.hat.const_mul (√((2 * π) ^ 3))⁻¹).congr fun k => by
    --> ⊢ (↑√((2 * π) ^ 3))⁻¹ * hat w k = φ k
    rw [h.eq, inv_mul_cancel_left₀ (Complex.ofReal_ne_zero.2 (by positivity))]

theorem sum {w φ : ι → Space → ℂ} (h : ∀ i, IsWave (w i) (φ i)) (z : ι → ℂ) :
    IsWave (fun r => ∑ i, z i * w i r) fun k => ∑ i, z i * φ i k :=
  ⟨.sum fun i _ => (h i).1.const_mul _, fun k => by
    --> ⊢ hat (fun r => ∑ i, z i * w i r) k = ↑√((2 * π) ^ 3) * ∑ i, z i * φ i k
    rw [hat_sum fun i _ => (h i).1.integrable.const_mul _, mul_sum]
    --> ⊢ ∑ i, hat (fun x => z i * w i x) k = ∑ i, ↑√((2 * π) ^ 3) * (z i * φ i k)
    simp only [hat_const_mul, (h _).eq, mul_left_comm (z _)]⟩

theorem comp_sub (h : IsWave w φ) (R : Space) :
    IsWave (fun r => w (r - R)) fun k => fourierWave k R * φ k :=
  ⟨h.1.comp_add (-R), fun k => (hat_comp_add w (-R) k).trans (by rw [neg_neg, h.eq, mul_left_comm])⟩

theorem derivative (h : IsWave w φ) (j : Fin 3) : IsWave (derivative j w) fun k => .I * k j * φ k :=
  .mk (h.1.derivative j) fun k => by
    --> ⊢ hat (Cells.derivative j w) k = ↑√((2 * π) ^ 3) * (Complex.I * ↑(k.ofLp j) * φ k)
    obtain ⟨⟨g, rfl⟩, eq⟩ := h
    --> g : SchwartzMap Space ℂ;  eq : ∀ (k : Space), hat (⇑g) k = ↑√((2 * π) ^ 3) * φ k
    --> ⊢ hat (Cells.derivative j ⇑g) k = ↑√((2 * π) ^ 3) * (Complex.I * ↑(k.ofLp j) * φ k)
    refine (hat_lineDerivOp g _ k).trans ?_
    --> ⊢ Complex.I * ↑(inner ℝ k (EuclideanSpace.single j 1)) * hat (⇑g) k = …
    rw [eq, mul_left_comm, EuclideanSpace.inner_single_right, one_mul, conj_trivial]

theorem hat_conj_mul (h : IsWave w φ) (h' : IsWave w' φ') (q s : Space) :
    hat (fun r => conj (w (r + s)) * w' r) q = hat (fun p => conj (φ p) * φ' (p + q)) s := by
  have key := (Cells.hat_conj_mul h.1 h'.1 q s).symm
  --> key : ↑((2 * π) ^ 3) * hat (fun r => (starRingEnd ℂ) (w (r + s)) * w' r) q = hat (fun p => (starRingEnd ℂ) (hat w p) * hat w' (p + q)) s
  simp only [h.eq, h'.eq, map_mul, Complex.conj_ofReal, mul_mul_mul_comm _ (conj _),
    hat_const_mul] at key
  --> key : … = ↑√((2 * π) ^ 3) * ↑√((2 * π) ^ 3) * hat (fun x => (starRingEnd ℂ) (φ x) * φ' (x + q)) s
  rw [← Complex.ofReal_mul, Real.mul_self_sqrt (by positivity)] at key
  --> key : … = ↑((2 * π) ^ 3) * …
  exact mul_left_cancel₀ (Complex.ofReal_ne_zero.2 (by positivity)) key

theorem plancherel (h : IsWave w φ) : HasIntegral (‖φ ·‖ ^ 2) (∫ r, ‖w r‖ ^ 2) :=
  ⟨h.isSchwartz.integrable_sq,
    Complex.ofReal_injective <| by
      --> ⊢ ↑(∫ (x : Space), ‖φ x‖ ^ 2) = ↑(∫ (r : Space), ‖w r‖ ^ 2)
      simpa [hat_zero, Complex.conj_mul', ← integral_complex_ofReal] using
        (h.hat_conj_mul h 0 0).symm⟩

end IsWave

/-- An exchange integral is the Coulomb energy of an electron in its exchange hole. -/
theorem integral_norm_hat_sq_div (h : IsSchwartz φ) :
    ∫ s, ‖hat φ s‖ ^ 2 / ‖s‖ = exchangeIntegral φ := by
  rw [(h.overlap.hat.isCharge.integral_div_norm fun s => ?_).2.2, ← integral_neg_eq_self,
    ← integral_div]
  --> ⊢ ∫ (a : Space), coulombHat (-a) * (hat (hat (overlap φ φ)) (-a)).re / (2 * π) ^ 3 = exchangeIntegral φ
  · simp only [h.overlap.hat_hat, neg_neg, Complex.re_ofReal_mul, exchangeIntegral, coulombHat,
      norm_neg]
    --> ⊢ ∫ (a : Space), 4 * π / ‖a‖ ^ 2 * ((2 * π) ^ 3 * (overlap φ φ a).re) / (2 * π) ^ 3 = ∫ (q : Space), 4 * π / ‖q‖ ^ 2 * (overlap φ φ q).re
    exact congrArg _ (funext fun _ => by field)
  --> s : Space  ⊢ ↑(‖hat φ s‖ ^ 2) = hat (overlap φ φ) s
  · simp [(h.isCharge.overlap h.isCharge).2, Complex.conj_mul']

end Waves

namespace Cell

variable [LinearOrder ι] (C : Cell ι) {w w' φ φ' : ι → Space → ℂ}

/-- Fading the orbitals to the weight `θ` multiplies the density by `θ`. -/
theorem norm_remove_faded {θ : ℝ} (h : 0 ≤ θ) (f : ι → ℂ) :
    ‖C.remove (√θ * f ·)‖ ^ 2 = θ * ‖C.remove f‖ ^ 2 := by simp [remove_mul, norm_smul, mul_pow, h]

/-- Fading the orbitals to the weight `θ` multiplies the cumulant by `θ ^ 2`. -/
theorem connected_faded {θ : ℝ} (h : 0 ≤ θ) (f g : ι → ℂ) :
    C.connected (√θ * f ·) (√θ * g ·) = θ ^ 2 * C.connected f g :=
  (C.isBiquadratic.smul ..).trans (by simp [h, ← sq])

theorem isSchwartz_inner (h : ∀ i, IsSchwartz (w i)) (h' : ∀ i, IsSchwartz (w' i)) :
    IsSchwartz fun r => ⟪C.remove (w · r), C.remove (w' · r)⟫ := by
  simp only [inner_remove]
  --> ⊢ IsSchwartz fun r => ∑ i, ∑ j, C.matrix i j * ((starRingEnd ℂ) (w i r) * w' j r)
  exact .sum fun i _ => .sum fun j _ => ((h i).conjugate.mul (h' j)).const_mul _

/-- The density matrix at the separation `s` and its diagonal `q` have the same Fourier
transform. -/
theorem hat_inner (h : ∀ i, IsWave (w i) (φ i)) (h' : ∀ i, IsWave (w' i) (φ' i)) (q s : Space) :
    hat (fun r => ⟪C.remove (w · (r + s)), C.remove (w' · r)⟫) q =
      hat (fun p => ⟪C.remove (φ · p), C.remove (φ' · (p + q))⟫) s := by
  simp only [inner_remove, ← Fintype.sum_prod_type']
  --> ⊢ hat (fun r => ∑ x, C.matrix x.1 x.2 * ((starRingEnd ℂ) (w x.1 (r + s)) * w' x.2 r)) q = hat (fun p => ∑ x, C.matrix x.1 x.2 * ((starRingEnd ℂ) (φ x.1 p) * φ' x.2 (p + q))) s
  rw [hat_sum fun _ _ => (((h _).1.comp_add s).conjugate.mul (h' _).1).integrable.const_mul _,
    hat_sum fun _ _ =>
      ((h _).isSchwartz.conjugate.mul ((h' _).isSchwartz.comp_add q)).integrable.const_mul _]
  --> ⊢ ∑ i, hat (fun x => C.matrix i.1 i.2 * ((starRingEnd ℂ) (w i.1 (x + s)) * w' i.2 x)) q = ∑ i, hat (fun x => C.matrix i.1 i.2 * ((starRingEnd ℂ) (φ i.1 x) * φ' i.2 (x + q))) s
  simp only [hat_const_mul, (h _).hat_conj_mul (h' _)]

theorem plancherel (h : ∀ i, IsWave (w i) (φ i)) :
    HasIntegral (fun p => ‖C.remove (φ · p)‖ ^ 2) (∫ r, ‖C.remove (w · r)‖ ^ 2) :=
  ⟨(C.isQuadratic.isCharge (h · |>.isSchwartz)).1,
    Complex.ofReal_injective <| by
      --> ⊢ ↑(∫ (x : Space), ‖C.remove fun x_1 => φ x_1 x‖ ^ 2) = ↑(∫ (r : Space), ‖C.remove fun x => w x r‖ ^ 2)
      simpa [hat_zero, ← integral_complex_ofReal] using (C.hat_inner h h 0 0).symm⟩

variable {w : ι → Bool → Space → ℂ} {φ : Space → Bool → ι → ℂ} (h : ∀ σ i, IsWave (w i σ) (φ · σ i))
include h

theorem kineticEnergy_eq : C.kineticEnergy w = (C.motif φ).kinetic :=
  congrArg (· / 2) <| sum_congr rfl fun σ _ =>
    .symm <| HasIntegral.eq <| .congr (.total fun k => C.plancherel (h σ · |>.derivative k))
      (fun p => by simp [remove_mul, norm_smul, mul_pow, EuclideanSpace.norm_sq_eq p, sum_mul]) rfl

/-- The cumulant is a sum of products of two transition densities. -/
theorem cumulantEnergy_eq : C.cumulantEnergy w = (C.motif φ).cumulant / (2 * (2 * π) ^ 3) := by
  let ρ (i j r) := ∑ σ, conj (w i σ r) * w j σ r
  have term (i j σ) := (h σ i).1.conjugate.mul (h σ j).1
  --> term : ∀ (i j : ι) (σ : Bool), IsSchwartz fun x => (starRingEnd ℂ) (w i σ x) * w j σ x
  have hρ (i j) : IsSchwartz (ρ i j) := .sum fun σ _ => term i j σ
  have eq (i j q) : hat (ρ i j) q = transition φ i j q :=
    (hat_sum (fun σ _ => (term i j σ).integrable) q).trans <|
      sum_congr rfl fun σ _ => by simpa [hat_zero] using! (h σ i).hat_conj_mul (h σ j) q 0
  rw [cumulantEnergy, (repulsion_eq (fun x : ι × ι × ι × ι => (hρ x.2.2.2 x.2.2.1).isCharge)
    (fun x => ((hρ x.1 x.2.1).const_mul (C.cumulant x.1 x.2.1 x.2.2.1 x.2.2.2)).isCharge) ?_
    fun r r' => ?_).2, div_div, mul_comm _ 2]
  --> ⊢ (∫ (q : Space), (fun q => coulombHat q * (∑ i, (starRingEnd ℂ) (hat (ρ i.2.2.2 i.2.2.1) q) * hat (fun x => C.cumulant i.1 i.2.1 i.2.2.1 i.2.2.2 * ρ i.1 i.2.1 x) q).re) q) / (2 * (2 * π) ^ 3) = …
  · simp only [hat_const_mul, eq, Fintype.sum_prod_type, mul_rotate' (conj _), motif, correlation]
  --> ⊢ Repels fun r r' => ∑ σ, ∑ τ, C.connected (fun x => w x σ r) fun x => w x τ r'
  · simpa only [Repels, sum_div] using (HasIntegral.total fun σ =>
      .total fun τ => (C.isBiquadratic.repels (h σ · |>.1) (h τ · |>.1)).hasIntegral).1
  --> r r' : Space
  --> ⊢ ↑(∑ σ, ∑ τ, C.connected (fun x => w x σ r) fun x => w x τ r') = ∑ i, (starRingEnd ℂ) (ρ i.2.2.2 i.2.2.1 r') * (C.cumulant i.1 i.2.1 i.2.2.1 i.2.2.2 * ρ i.1 i.2.1 r)
  · push_cast [connected_eq]
    --> ⊢ ∑ x, ∑ x_1, ∑ i, ∑ j, ∑ k, ∑ l, C.cumulant i j k l * ((starRingEnd ℂ) (w i x r) * w j x r * ((starRingEnd ℂ) (w k x_1 r') * w l x_1 r')) = …
    simp only [Fintype.sum_prod_type, Fintype.sum_bool, ← sum_add_distrib, ρ, map_add, map_mul,
      Complex.conj_conj]
    congr! 4
    --> x✝³ : ι;  a✝³ : x✝³ ∈ univ;  x✝² : ι;  a✝² : x✝² ∈ univ;  x✝¹ : ι;  a✝¹ : x✝¹ ∈ univ;  x✝ : ι
    --> a✝ : x✝ ∈ univ  ⊢ (long)
    ring

/-- The charge of the motif is the Fourier transform of the cell's density. -/
theorem charge_eq :
    letI ρ r := ∑ σ, ‖C.remove (w · σ r)‖ ^ 2
    IsSchwartz (ρ ·) ∧ (C.motif φ).charge = hat (ρ ·) := by
  have term (σ) := C.isSchwartz_inner (h σ · |>.1) (h σ · |>.1)
  --> term : ∀ (σ : Bool), IsSchwartz fun r => ⟪C.remove fun x => w x σ r, C.remove fun x => w x σ r⟫
  push_cast [norm_sq_eq_inner]
  --> ⊢ (IsSchwartz fun x => ∑ x_1, ⟪C.remove fun x_2 => w x_2 x_1 x, C.remove fun x_2 => w x_2 x_1 x⟫) ∧ (motif φ C).charge = hat fun x => ∑ x_1, ⟪C.remove fun x_2 => w x_2 x_1 x, C.remove fun x_2 => w x_2 x_1 x⟫
  refine ⟨.sum fun σ _ => term σ, funext fun q => .symm ?_⟩
  --> q : Space  ⊢ hat (fun x => …) q = (motif φ C).charge q
  exact (hat_sum (fun σ _ => (term σ).integrable) q).trans <|
    sum_congr rfl fun σ _ => by simpa only [hat_zero, add_zero] using! C.hat_inner (h σ) (h σ) q 0

theorem isRegular_motif (hφ : IsConfined φ) : (C.motif φ).IsRegular where
  density := ⟨_, (C.charge_eq h).1, fun _ => by positivity, (C.charge_eq h).2⟩
  continuous := continuous_iff_continuousAt.2 fun q =>
    have : Continuous φ := continuous_pi fun σ => continuous_pi (h σ · |>.isSchwartz.continuous)
    ((hφ.family q).continuousAt_diagonal C (q := id)
      ⟨fun _ => Continuous.stronglyMeasurable (by fun_prop),
        hφ.bounded.imp (by simp +contextual), .of_forall (by fun_prop)⟩).2
  vanish := hφ.vanish.elim fun _ h => ⟨_, C.motif_eq_zero h⟩

end Cell

/-! ### The translates of a cell -/

variable (G : Fin 3 → Space) (U : Finset (Fin 3 → ℤ)) (θ : (Fin 3 → ℤ) → ℝ)
  (w : ι → Bool → Space → ℂ)

/-- The orbitals `w`, moved to the sites in `U`, and faded to the weights `θ`. -/
def translates (x : U × ι) (σ : Bool) (r : Space) : ℂ := √(θ x.1) * w x.2 σ (r - site G x.1)

/-- A sum of translates has the structure factor in its Fourier transform. -/
theorem hat_sum_translates {f : Space → ℂ} (h : IsSchwartz f) :
    letI F r := ∑ j ∈ U, θ j * f (r - site G j)
    IsSchwartz F ∧ ∀ q, hat F q = structureFactor G U θ q * hat f q := by
  have term (j) (_ : j ∈ U) := (h.comp_add (-site G j)).const_mul (θ j)
  --> term : ∀ j ∈ U, IsSchwartz fun x => ↑(θ j) * f (x + -(site G) j)
  refine ⟨.sum term, fun q => (hat_sum (term · · |>.integrable) q).trans ?_⟩
  --> q : Space
  --> ⊢ ∑ i ∈ U, hat (fun x => ↑(θ i) * f (x + -(site G) i)) q = structureFactor G U θ q * hat f q
  simp only [hat_const_mul, hat_comp_add, neg_neg, structureFactor, sum_mul, mul_assoc]

variable {G θ w} {φ : Space → Bool → ι → ℂ} (h : ∀ σ i, IsWave (w i σ) (φ · σ i))

include h in
/-- **Bessel's inequality for the translates.** In momentum space, a combination of them has a
periodic coefficient `Z i` for each orbital. So we can fold its norm into the Brillouin zone. -/
theorem IsBloch.isBessel (hφ : IsBloch G φ) (hG : 0 < cellVolume G)
    (hθ : ∀ j, θ j ∈ Set.Icc 0 (cellVolume G)⁻¹) : IsBessel (translates G U θ w) := by
  refine ⟨fun σ x => ((h σ x.2).comp_sub _).1.const_mul _, fun z => ?_⟩
  --> z : ↥U × ι → ℂ  ⊢ ∑ σ, ∫ (r : Space), ‖∑ i, translates G U θ w i σ r * z i‖ ^ 2 ≤ ∑ i, ‖z i‖ ^ 2
  let Z (k i) := ∑ j : U, z (j, i) * √(θ j) * fourierWave k (site G j)
  have hZ (i) (_ : i ∈ univ) : IntegrableOn (‖Z · i‖ ^ 2) (region G 1) :=
    ContinuousOn.integrableOn_compact (isCompact_region ..) (by fun_prop)
  have norm : HasIntegral (fun k => ∑ σ, ‖∑ i, φ k σ i * Z k i‖ ^ 2)
      (∑ σ, ∫ r, ‖∑ x, translates G U θ w x σ r * z x‖ ^ 2) := .total fun σ => by
    --> σ : Bool
    --> ⊢ HasIntegral (fun k => ‖∑ i, φ k σ i * Z k i‖ ^ 2) (∫ (r : Space), ‖∑ x, translates G U θ w x σ r * z x‖ ^ 2)
    convert! (IsWave.sum (fun x : U × ι => (h σ x.2).comp_sub (site G x.1))
      fun x => z x * √(θ x.1)).plancherel using 4
    --> x✝ : Space
    --> ⊢ ∑ i, φ x✝ σ i * Z x✝ i = ∑ i, z i * ↑√(θ ↑i.1) * (fourierWave x✝ ((site G) ↑i.1) * φ x✝ σ i.2)
    · simp only [Z, Fintype.sum_prod_type_right, mul_comm (φ ..), sum_mul, mul_assoc]
    --> x✝ : Space
    --> ⊢ ‖∑ x, translates G U θ w x σ x✝ * z x‖ = ‖∑ i, z i * ↑√(θ ↑i.1) * w i.2 σ (x✝ - (site G) ↑i.1)‖
    · simp only [translates, mul_rotate (z _)]
  have fibre (k) : fold G (fun k => ∑ σ, ‖∑ i, φ k σ i * Z k i‖ ^ 2) k ≤ ∑ i, ‖Z k i‖ ^ 2 :=
    tsum_le_of_sum_le' (by positivity)
      (by simpa only [Z, fourierWave_add_peak hG] using hφ.bessel k (Z k))
  grw [← norm.eq, integral_eq_fold hG norm.1,
    integral_mono_of_nonneg (.of_forall fun _ => by unfold fold; /-> x✝ : Space  ⊢ 0 x✝ ≤ ∑' (m : Fin 3 → ℤ), (fun k => ∑ σ, ‖∑ i, φ k σ i * Z k i‖ ^ 2) (x✝ + (peak G) m) -/ positivity)
      (integrable_finsetSum _ hZ) (.of_forall fibre),
    integral_finsetSum _ hZ]
  -- The plane waves of different sites are orthogonal on the zone.
  --> ⊢ ∑ i, ∫ (a : Space) in region G 1, ‖Z a i‖ ^ 2 ≤ ∑ i, ‖z i‖ ^ 2
  simp only [Z, integral_norm_sum_sq hG, Fintype.sum_prod_type_right, mul_sum]
  --> ⊢ ∑ x, ∑ i, cellVolume G * ‖z (i, x) * ↑√(θ ↑i)‖ ^ 2 ≤ ∑ y, ∑ x, ‖z (x, y)‖ ^ 2
  gcongr with i _ j
  --> i : ι;  a✝¹ : i ∈ univ;  j : ↥U;  a✝ : j ∈ univ
  --> ⊢ cellVolume G * ‖z (j, i) * ↑√(θ ↑j)‖ ^ 2 ≤ ‖z (j, i)‖ ^ 2
  grw [norm_mul, mul_pow, Complex.norm_of_nonneg (by positivity), Real.sq_sqrt (hθ j).1, (hθ j).2]
  --> ⊢ cellVolume G * (‖z (j, i)‖ ^ 2 * (cellVolume G)⁻¹) ≤ ‖z (j, i)‖ ^ 2
  exact le_of_eq (by field)

open Superposition

variable [LinearOrder ι] (C : Cell ι) (hθ : ∀ j, 0 ≤ θ j)
include hθ

theorem density_translates (σ r) :
    density (fun _ => C) (translates G U θ w · σ r) =
      ∑ j ∈ U, θ j * ‖C.remove (w · σ (r - site G j))‖ ^ 2 := by
  simp only [density, translates, C.norm_remove_faded (hθ _), ← sum_coe_sort U]

include h

theorem number_translates (σ : Bool) :
    number (fun _ => C) (translates G U θ w) σ = (∑ j ∈ U, θ j) * C.filling φ σ := by
  simp only [number, density_translates U C hθ, sum_mul]
  --> ⊢ ∫ (r : Space), ∑ j ∈ U, θ j * ‖C.remove fun x => w x σ (r - (site G) j)‖ ^ 2 = ∑ i ∈ U, θ i * Cell.filling φ C σ
  exact (HasIntegral.sum fun j _ =>
    .const_mul (.comp_add
      ⟨(C.isQuadratic.isCharge (h σ · |>.1)).1, (C.plancherel (h σ)).eq.symm⟩ (-site G j)) _).eq

/-- **The exchange energy of the translates.** We apply Plancherel's identity at a fixed separation
`s` of the two electrons, and then integrate over `s` first. -/
theorem hasIntegral_exchange (σ τ : Bool) :
    HasIntegral (fun q => exchangeIntegral (C.diagonal φ σ τ q) * ‖structureFactor G U θ q‖ ^ 2)
      ((2 * π) ^ 3 * repulsion fun r r' =>
        ‖matrix (fun _ => C) (translates G U θ w · σ r) (translates G U θ w · τ r')‖ ^ 2) := by
  have hu (σ x) : IsSchwartz (translates G U θ w x σ) := ((h σ x.2).comp_sub _).1.const_mul _
  have : Continuous φ := continuous_pi fun σ => continuous_pi (h σ · |>.isSchwartz.continuous)
  have : Measurable fun x : Space × Space => hat (C.diagonal φ σ τ x.2) x.1 :=
    measurable_hat (Continuous.measurable (by unfold Cell.diagonal; fun_prop)) measurable_fst
  refine (tonelli
    (F := fun s q => ‖hat (C.diagonal φ σ τ q) s‖ ^ 2 / ‖s‖ * ‖structureFactor G U θ q‖ ^ 2)
    (by fun_prop) (fun _ _ => by positivity) (fun s => ?_)
    (((isBiquadratic_matrix _).repels (hu σ) (hu τ)).separations.const_mul _)).congr
    (fun q => ?_) rfl
  --> s : Space
  --> ⊢ HasIntegral (fun q => ‖hat (Cell.diagonal φ C σ τ q) s‖ ^ 2 / ‖s‖ * ‖structureFactor G U θ q‖ ^ 2) ((2 * π) ^ 3 * ((∫ (r : Space), ‖matrix (fun x => C) (fun x => translates G U θ w x σ (r + s)) fun x => translates G U θ w x τ r‖ ^ 2) / ‖s‖))
  · obtain ⟨schwartz, eq⟩ :=
      hat_sum_translates G U θ (C.isSchwartz_inner (h σ · |>.1.comp_add s) (h τ · |>.1))
    --> schwartz : IsSchwartz fun r => ∑ j ∈ U, ↑(θ j) * ⟪C.remove fun x => w x σ (r - (site G) j + s), C.remove fun x => w x τ (r - (site G) j)⟫
    --> eq : ∀ (q : Space), hat (fun r => ∑ j ∈ U, ↑(θ j) * ⟪C.remove fun x => w x σ (r - (site G) j + s), C.remove fun x => w x τ (r - (site G) j)⟫) q = structureFactor G U θ q * hat (fun r => ⟪C.remove fun x => w x σ (r + s), C.remove fun x => w x τ r⟫) q
    refine (schwartz.isCharge.plancherel.mul_const ‖s‖⁻¹).congr (fun q => ?_) ?_
    --> q : Space
    --> ⊢ … = ‖hat (fun r => ∑ j ∈ U, ↑(θ j) * ⟪C.remove fun x => w x σ (r - (site G) j + s), C.remove fun x => w x τ (r - (site G) j)⟫) q‖ ^ 2 * ‖s‖⁻¹
    · rw [eq, C.hat_inner (h σ) (h τ), norm_mul, mul_pow, mul_rotate]
      --> ⊢ … = ‖hat (fun p => ⟪C.remove fun x => φ p σ x, C.remove fun x => φ (p + q) τ x⟫) s‖ ^ 2 * ‖s‖⁻¹ * ‖structureFactor G U θ q‖ ^ 2
      rfl
    --> ⊢ (2 * π) ^ 3 * … = ((2 * π) ^ 3 * ∫ (r : Space), ‖∑ j ∈ U, ↑(θ j) * ⟪C.remove fun x => w x σ (r - (site G) j + s), C.remove fun x => w x τ (r - (site G) j)⟫‖ ^ 2) * ‖s‖⁻¹
    simp only [matrix, translates, Cell.remove_mul, inner_smul_left, inner_smul_right, ← mul_assoc,
      Complex.conj_ofReal, ← Complex.ofReal_mul, Real.mul_self_sqrt (hθ _), ← sum_coe_sort U,
      add_sub_right_comm, div_eq_mul_inv]
  --> q : Space
  --> ⊢ … = ∫ (x : Space), ‖hat (Cell.diagonal φ C σ τ q) x‖ ^ 2 / ‖x‖ * ‖structureFactor G U θ q‖ ^ 2
  · rw [integral_mul_const, integral_norm_hat_sq_div]
    --> ⊢ IsSchwartz (Cell.diagonal φ C σ τ q)
    exact C.isSchwartz_inner (h σ · |>.isSchwartz) (h τ · |>.isSchwartz.comp_add q)

/-- **The energy of a finite crystal** depends only on its weights and its motif. -/
theorem energy_translates (e : Fin 3 → Space) (n : ℕ) :
    Superposition.energy (fun _ => C) (translates G U θ w) e n =
      (C.motif φ).finiteEnergy G e n U θ := by
  -- A cell's own terms don't depend on its site.
  have kinetic (j) : C.kineticEnergy ((translates G U θ w).curry j) = θ j * C.kineticEnergy w := by
    have moved (k i σ r) : derivative k (translates G U θ w (j, i) σ) r =
        √(θ j) * derivative k (w i σ) (r - site G j) := by
      simpa using! derivative_affine k (w i σ) √(θ j) 1 (-site G j) r
    simp only [Cell.kineticEnergy, Function.curry, moved, C.norm_remove_faded (hθ _),
      integral_const_mul, fun σ k => integral_sub_right_eq_self (μ := volume) fun r =>
        ‖C.remove fun i => derivative k (w i σ) r‖ ^ 2, ← mul_sum, mul_div]
  have cumulant (j) :
      C.cumulantEnergy ((translates G U θ w).curry j) = θ j ^ 2 * C.cumulantEnergy w := by
    rw [Cell.cumulantEnergy, repulsion, integral_pair_add _ (site G j)]
    --> ⊢ (∫ (p : Space × Space), (∑ σ, ∑ τ, C.connected (fun x => Function.curry (translates G U θ w) j x σ (p.1 + (site G) ↑j, p.2 + (site G) ↑j).1) fun x => Function.curry (translates G U θ w) j x τ (p.1 + (site G) ↑j, p.2 + (site G) ↑j).2) / ‖(p.1 + (site G) ↑j, p.2 + (site G) ↑j).1 - (p.1 + (site G) ↑j, p.2 + (site G) ↑j).2‖) / 2 = θ ↑j ^ 2 * C.cumulantEnergy w
    simp only [Function.curry, translates, C.connected_faded (hθ _), add_sub_cancel_right,
      add_sub_add_right_eq_sub, ← mul_sum, mul_div_assoc, integral_const_mul]
    --> ⊢ θ ↑j ^ 2 * ((∫ (a : Space × Space), (∑ i, ∑ i_1, C.connected (fun x => w x i a.1) fun x => w x i_1 a.2) / ‖a.1 - a.2‖) / 2) = θ ↑j ^ 2 * C.cumulantEnergy w
    rfl
  -- The density is a sum of translates.
  obtain ⟨one, charge⟩ := C.charge_eq h
  --> one : IsSchwartz fun x => ↑((fun r => ∑ σ, ‖C.remove fun x => w x σ r‖ ^ 2) x)
  --> charge : (Cell.motif φ C).charge = hat fun x => ↑((fun r => ∑ σ, ‖C.remove fun x => w x σ r‖ ^ 2) x)
  obtain ⟨all, eq⟩ := hat_sum_translates G U θ one
  --> all : IsSchwartz fun r => ∑ j ∈ U, ↑(θ j) * ↑((fun r => ∑ σ, ‖C.remove fun x => w x σ r‖ ^ 2) (r - (site G) j))
  --> eq : ∀ (q : Space), hat (fun r => ∑ j ∈ U, ↑(θ j) * ↑((fun r => ∑ σ, ‖C.remove fun x => w x σ r‖ ^ 2) (r - (site G) j))) q = structureFactor G U θ q * hat (fun x => ↑((fun r => ∑ σ, ‖C.remove fun x => w x σ r‖ ^ 2) x)) q
  simp only [← Complex.ofReal_mul, ← Complex.ofReal_sum, mul_sum, sum_comm (s := U),
    ← density_translates U C hθ, ← charge] at all eq
  --> all : IsSchwartz fun r => ↑(∑ x, density (fun x => C) fun x_1 => translates G U θ w x_1 x r)
  --> eq : ∀ (q : Space), hat (fun r => ↑(∑ x, density (fun x => C) fun x_1 => translates G U θ w x_1 x r)) q = structureFactor G U θ q * (Cell.motif φ C).charge q
  have exchange := (HasIntegral.total fun σ => .total (hasIntegral_exchange (G := G) U h C hθ σ)).eq
  --> exchange : ∫ (x : Space), ∑ i, ∑ i_1, exchangeIntegral (Cell.diagonal φ C i i_1 x) * ‖structureFactor G U θ x‖ ^ 2 = ∑ i, ∑ i_1, (2 * π) ^ 3 * repulsion fun r r' => ‖matrix (fun x => C) (fun x => translates G U θ w x i r) fun x => translates G U θ w x i_1 r'‖ ^ 2
  simp only [← sum_mul, ← mul_sum] at exchange
  --> exchange : ∫ (x : Space), (∑ i, ∑ i_1, …) * ‖structureFactor G U θ x‖ ^ 2 = (2 * π) ^ 3 * ∑ i, ∑ i_1, …
  rw [Superposition.energy, (all.isCharge.of_ofReal.sub (isCharge_background e n)).repulsion_self.2,
    Motif.finiteEnergy, show ∫ q, (C.motif φ).exchange q * _ = _ from exchange]
  simp only [kinetic, cumulant, C.kineticEnergy_eq h, C.cumulantEnergy_eq h, Complex.ofReal_sub,
    hat_sub all.integrable (isCharge_background e n).ofReal.1, eq, backgroundHat, sum_add_distrib,
    ← sum_mul, ← sum_coe_sort U]
  field

end Jellium.Cells

end

end Jellium.Upper.Cells.Crystal

section Jellium.Upper.Cells.Bound

/-!
# Every crystal of cells gives an upper bound

Take any lattice, any orbitals of bounded momentum whose translates satisfy Bessel's inequality, and
any state of the electrons of one cell. For instance, the occupied orbitals may be Wannier functions
of the Fermi sea, and the empty ones those of some higher bands. Then `Cell.crystalEnergy` is at
least the energy per electron of jellium (`IsBloch.le_crystalEnergy`). No term is estimated or left
out, and there is no condition that the correlations be weak.

For smooth amplitudes, we apply the variational principle of `Finite.lean` to the finite crystals of
`Crystal.lean`, and take the limit of `Limit.lean`. All other amplitudes are limits of smooth ones,
because Bessel's inequality is convex.
-/

open MeasureTheory Finset Filter Jellium.Math
open scoped Shortcuts Real Topology ContDiff

namespace Jellium.Cells

variable {ι : Type} [Fintype ι] {G e : Fin 3 → Space} {φ : Space → Bool → ι → ℂ} {up : ℕ → ℕ}
  {b : ℝ}

/-- Of the `n ^ 3` electrons, the fraction `x` have spin up, after rounding either way. -/
def HasFraction (up : ℕ → ℕ) (x : ℝ) : Prop := ∀ n, |up n - x * n ^ 3| < 1

/-! ### Operations that preserve Bessel's inequality -/

namespace IsBloch

variable (h : IsBloch G φ)
include h

theorem dilate {s : ℝ} (hs : 0 < s) : IsBloch (s • G) fun k => φ (s⁻¹ • k) where
  confined := ⟨h.confined.1.comp_measurable (by fun_prop), h.confined.bounded.imp fun _ h _ => h _,
    h.confined.vanish.elim fun R h =>
      ⟨s * R, fun k far => h _ (by rwa [norm_smul_of_nonneg (by positivity), lt_inv_mul_iff₀ hs])⟩⟩
  bessel k := by simpa only [smul_add, peak_smul, inv_smul_smul₀ hs.ne'] using h.bessel (s⁻¹ • k)

/-- We may keep only the fraction `a σ` of the electrons with spin `σ`. -/
theorem fade {a : Bool → ℝ} (le : ∀ σ, a σ ≤ 1) : IsBloch G fun k σ i => √(a σ) * φ k σ i where
  confined := h.confined.map (fun x σ i => √(a σ) * x σ i) (zero := by ext; /-> x✝¹ : Bool;  x✝ : ι  ⊢ ↑√(a x✝¹) * 0 x✝¹ x✝ = 0 x✝¹ x✝ -/ simp)
  bessel k z s := (h.bessel k z s).trans' <| by
    --> ⊢ ∑ m ∈ s, ∑ σ, ‖∑ i, ↑√(a σ) * φ (k + (peak G) m) σ i * z i‖ ^ 2 ≤ ∑ m ∈ s, ∑ σ, ‖∑ i, φ (k + (peak G) m) σ i * z i‖ ^ 2
    gcongr with m _ σ
    --> m : Fin 3 → ℤ;  a✝¹ : m ∈ s;  σ : Bool;  a✝ : σ ∈ univ
    --> ⊢ ‖∑ i, ↑√(a σ) * φ (k + (peak G) m) σ i * z i‖ ≤ ‖∑ i, φ (k + (peak G) m) σ i * z i‖
    simp only [mul_assoc, ← mul_sum]
    --> ⊢ ‖↑√(a σ) * ∑ i, φ (k + (peak G) m) σ i * z i‖ ≤ ‖∑ i, φ (k + (peak G) m) σ i * z i‖
    grw [norm_mul, Complex.norm_of_nonneg (by positivity), le, Real.sqrt_one, one_mul]

/-- An average of amplitudes over nearby momenta still satisfies Bessel's inequality. -/
protected theorem smear (b : ContDiffBump (0 : Space)) : IsBloch G (smear b φ) where
  confined := h.confined.smear b
  bessel k z s := by
    --> ⊢ ∑ m ∈ s, ∑ σ, ‖∑ i, smear b φ (k + (peak G) m) σ i * z i‖ ^ 2 ≤ ∑ i, ‖z i‖ ^ 2
    have jensen (σ) := h.confined.sq_smear_le b (fun x => ∑ i, x σ i * z i)
      (by constructor <;> simp [add_mul, sum_add_distrib, mul_sum, mul_assoc])
    --> jensen : ∀ (σ : Bool) (k : Space), ‖∑ i, smear b φ k σ i * z i‖ ^ 2 ≤ smear b (fun x => ‖∑ i, φ x σ i * z i‖ ^ 2) k
    grw [jensen, ← one_mul (∑ i, ‖z i‖ ^ 2)]
    --> ⊢ ∑ m ∈ s, ∑ σ, smear b (fun x => ‖∑ i, φ x σ i * z i‖ ^ 2) (k + (peak G) m) ≤ 1 * ∑ i, ‖z i‖ ^ 2
    refine (HasIntegral.sum fun m _ => .total fun σ =>
      .of_integrable ((h.confined.map fun x => ‖∑ i, x σ i * z i‖ ^ 2).integrable_smear b _)).le
      ((hasIntegral_normed b).mul_const _) fun y => ?_
    --> y : Space
    --> ⊢ ∑ i ∈ s, ∑ i_1, b.normed volume y • ‖∑ i_2, φ (k + (peak G) i - y) i_1 i_2 * z i_2‖ ^ 2 ≤ b.normed volume y * ∑ i, ‖z i‖ ^ 2
    simp only [← smul_sum, add_sub_right_comm]
    --> ⊢ b.normed volume y • ∑ x ∈ s, ∑ x_1, ‖∑ x_2, φ (k - y + (peak G) x) x_1 x_2 * z x_2‖ ^ 2 ≤ b.normed volume y * ∑ i, ‖z i‖ ^ 2
    exact mul_le_mul_of_nonneg_left (h.bessel ..) (b.nonneg_normed y)

end IsBloch

variable [LinearOrder ι] (C : Cell ι)

/-- Smoothing creates no electrons of an absent spin. -/
theorem Cell.filling_smear (h : IsConfined φ) (b) {σ : Bool} (zero : C.filling φ σ = 0) :
    C.filling (smear b φ) σ = 0 := by
  have absent := (integral_eq_zero_iff_of_nonneg (fun _ => sq_nonneg _)
    (h.map fun x => ‖C.remove (x σ)‖ ^ 2).integrable).1 zero
  --> absent : (fun x => ‖C.remove (φ x σ)‖ ^ 2) =ᵐ[volume] 0
  refine (C.filling_nonneg ..).antisymm' (integral_nonpos fun k => ?_)
  --> k : Space  ⊢ ‖C.remove (smear b φ k σ)‖ ^ 2 ≤ 0 k
  refine (h.sq_smear_le b (fun x => C.remove (x σ))
    (by constructor <;> simp [remove]) k).trans_eq ?_
  --> ⊢ smear b (fun x => ‖C.remove (φ x σ)‖ ^ 2) k = 0 k
  exact integral_eq_zero_of_ae
    (((quasiMeasurePreserving_sub_left volume k).ae absent).mono fun _ => smul_eq_zero_of_right _)

/-! ### Fluctuations -/

/-- The variance of the number of electrons of each spin is at most a multiple of its mean. -/
theorem exists_variance_le {w : ι → Bool → Space → ℂ} (h : ∀ σ i, IsWave (w i σ) (φ · σ i))
    (hG : 0 < cellVolume G) (σ : Bool) :
    ∃ K ≥ 0, ∀ U θ, (∀ j, θ j ∈ Set.Icc 0 (cellVolume G)⁻¹) →
      Superposition.variance (fun _ => C) (translates G U θ w) σ ≤
        K * Superposition.number (fun _ => C) (translates G U θ w) σ := by
  -- By the inequality of Cauchy and Schwarz, a cumulant is at most the density of pairs.
  have size : IsQuadratic fun g : ι → ℂ => ‖Fock.field Fock.annihilator g‖ ^ 2 :=
    ⟨by fun_prop, by simp [norm_smul, mul_pow]⟩
  have hw (i) := (h σ i).schwartz
  --> hw : ∀ (i : ι), IsSchwartz (w i σ)
  have le := (HasIntegral.of_integrable (C.isBiquadratic.integrable hw)).le
    (.prod (a := C.filling φ σ) ⟨(C.isQuadratic.isCharge hw).1, (C.plancherel (h σ)).eq.symm⟩
      (.of_integrable (size.isCharge hw).1)) fun p => by
        --> p : Space × Space
        --> ⊢ (C.connected (fun x => w x σ p.1) fun x => w x σ p.2) ≤ ‖C.remove fun x => w x σ p.1‖ ^ 2 * ‖(Fock.field Fock.annihilator) fun x => w x σ p.2‖ ^ 2
        grw [Cell.connected, connected, norm_inner_le_norm, mul_pow, sub_add_cancel,
          ContinuousLinearMap.le_opNorm, mul_pow, mul_comm, Cell.remove]
  --> le : (∫ (x : Space × Space), C.connected (fun x_1 => w x_1 σ x.1) fun x_1 => w x_1 σ x.2) ≤ Cell.filling φ C σ * ∫ (x : Space), ‖(Fock.field Fock.annihilator) fun x_1 => w x_1 σ x‖ ^ 2
  refine ⟨1 + (∫ r, ‖Fock.field Fock.annihilator (w · σ r)‖ ^ 2) / cellVolume G, by positivity,
    fun U θ hθ => ?_⟩
  -- Exchange only lowers the variance.
  --> U : Finset (Fin 3 → ℤ);  θ : (Fin 3 → ℤ) → ℝ
  --> hθ : ∀ (j : Fin 3 → ℤ), θ j ∈ Set.Icc 0 (cellVolume G)⁻¹
  --> ⊢ … ≤ (1 + (∫ (r : Space), ‖(Fock.field Fock.annihilator) fun x => w x σ r‖ ^ 2) / cellVolume G) * …
  rw [Superposition.variance, one_add_mul]
  refine add_le_add (sub_le_self _ (by positivity)) ?_
  --> ⊢ (∑ x, ∫ (p : Space × Space), C.connected (fun i => translates G U θ w (x, i) σ p.1) fun i => translates G U θ w (x, i) σ p.2) ≤ … * …
  rw [number_translates U h C (hθ · |>.1), sum_mul, mul_sum, ← sum_coe_sort U]
  --> ⊢ … ≤ ∑ i, … * (θ ↑i * Cell.filling φ C σ)
  refine sum_le_sum fun j _ => (integral_pair_add _ (site G j)).trans_le ?_
  --> j : ↥U;  x✝ : j ∈ univ
  --> ⊢ (∫ (p : Space × Space), C.connected (fun i => translates G U θ w (j, i) σ (p.1 + (site G) ↑j, p.2 + (site G) ↑j).1) fun i => translates G U θ w (j, i) σ (p.1 + (site G) ↑j, p.2 + (site G) ↑j).2) ≤ … * (θ ↑j * Cell.filling φ C σ)
  simp only [translates, C.connected_faded (hθ j).1, add_sub_cancel_right, integral_const_mul]
  --> ⊢ (θ ↑j ^ 2 * ∫ (a : Space × Space), C.connected (fun x => w x σ a.1) fun x => w x σ a.2) ≤ …
  have := C.filling_nonneg φ σ
  --> this : 0 ≤ Cell.filling φ C σ
  grw [le, sq (θ j), mul_le_mul_of_nonneg_left (hθ j).2 (hθ j).1]
  --> ⊢ θ ↑j * (cellVolume G)⁻¹ * (Cell.filling φ C σ * ∫ (x : Space), ‖(Fock.field Fock.annihilator) fun x_1 => w x_1 σ x‖ ^ 2) ≤ …
  exact le_of_eq (by ring)

/-- Let spin `σ` have room for the share `x σ` of `N` electrons, and use at most the fraction `t` of
that. If its variance is proportional to its mean, then the penalty doesn't grow with `N`. -/
theorem penalty_le (he : 0 < cellVolume e) {target : Bool → ℕ} {x m v K : Bool → ℝ} {N t : ℝ}
    (total : target true + target false = N) (two : 2 ≤ N) (ht : t < 1) (hx : ∀ σ, 0 ≤ x σ)
    (room : ∀ σ, x σ * N < target σ + 1) (hm : ∀ σ, m σ ≤ t * (x σ * N)) (hK : ∀ σ, 0 ≤ K σ)
    (hv : ∀ σ, v σ ≤ K σ * m σ) :
    penalty e target (N * b) m v ≤ (|b| + 2 * binding e) * (∑ σ, K σ / x σ) / (1 - t) ^ 2 := by
  have := binding_pos he
  --> this : 0 < binding e
  have := sub_pos.2 ht
  --> this : 0 < 1 - t
  have term (σ) : v σ / (target σ + 1 - m σ) ^ 2 ≤ K σ / x σ / (N * (1 - t) ^ 2) := by
    have := hK σ
    --> this : 0 ≤ K σ
    have := hx σ
    --> this : 0 ≤ x σ
    grw [show v σ ≤ K σ * (x σ * N) by grw [hv, hm, ht, one_mul]]
    --> ⊢ K σ * (x σ * N) / (↑(target σ) + 1 - m σ) ^ 2 ≤ K σ / x σ / (N * (1 - t) ^ 2)
    obtain zero | pos := (hx σ).eq_or_lt'
    --> zero : x σ = 0
    · simp [zero]
    --> pos : 0 < x σ
    grw [← show (1 - t) * (x σ * N) ≤ target σ + 1 - m σ by linarith [room σ, hm σ]]
    --> ⊢ K σ * (x σ * N) / ((1 - t) * (x σ * N)) ^ 2 ≤ K σ / x σ / (N * (1 - t) ^ 2)
    exact le_of_eq (by field)
  have : 0 ≤ ∑ σ, K σ / x σ := sum_nonneg fun σ _ => div_nonneg (hK σ) (hx σ)
  grw [penalty, term, ← sum_div, total, abs_mul, abs_of_pos (a := N) (by positivity),
    show N + 2 ≤ 2 * N by linarith]
  --> ⊢ (N * |b| + binding e * (2 * N)) * ((∑ i, K i / x i) / (N * (1 - t) ^ 2)) ≤ …
  exact le_of_eq (by field)

/-! ### The bound -/

namespace IsBloch

variable (h : IsBloch G φ) (he : 0 < cellVolume e) (hG : 0 < cellVolume G)
  (low : IsLowerBound e up b) (spins : HasFraction up (C.filling φ true / ∑ σ, C.filling φ σ))
include h he hG low spins

/-- The bound for smooth amplitudes that already have the right density. -/
theorem le_of_neutral (smooth : ContDiff ℝ ∞ φ) (neutral : ∑ σ, C.filling φ σ = fermiVolume e) :
    b ≤ ((C.motif φ).kinetic + (C.motif φ).interaction G) / fermiVolume e := by
  choose w hw using fun i σ => exists_isWave (φ := (φ · σ i)) (isSchwartz_of_compact (by fun_prop)
    ((h.confined.map (· σ i)).vanish.elim fun _ => hasCompactSupport_of_vanish))
  --> w : ι → Bool → Space → ℂ;  hw : ∀ (i : ι) (σ : Bool), IsWave (w i σ) fun x => φ x σ i
  rw [forall_comm] at hw
  --> hw : ∀ (b : Bool) (a : ι), IsWave (w a b) fun x => φ x b a
  choose K hK variance using exists_variance_le C hw hG
  --> K : Bool → ℝ;  hK : ∀ (σ : Bool), K σ ≥ 0
  --> variance : ∀ (σ : Bool) (U : Finset (Fin 3 → ℤ)) (θ : (Fin 3 → ℤ) → ℝ), (∀ (j : Fin 3 → ℤ), θ j ∈ Set.Icc 0 (cellVolume G)⁻¹) → Superposition.variance (fun x => C) (translates G U θ w) σ ≤ K σ * Superposition.number (fun x => C) (translates G U θ w) σ
  have := fermiVolume_pos he
  --> this : 0 < fermiVolume e
  let x (σ) := C.filling φ σ / fermiVolume e
  have hx (σ) : 0 ≤ x σ := div_nonneg (C.filling_nonneg φ σ) this.le
  have one : x true + x false = 1 := by
    rw [← add_div, ← Fintype.sum_bool, neutral, div_self this.ne']
  refine (C.isRegular_motif hw h.confined).le_energy he hG
    (K := (|b| + 2 * binding e) * ∑ σ, K σ / x σ) ?_ ?_
  --> ⊢ (Cell.motif φ C).charge 0 = ↑(fermiVolume e)
  · simp [← neutral, Cell.motif, Cell.diagonal, Cell.filling, ← integral_complex_ofReal]
  --> ⊢ ∀ᶠ (n : ℕ) in atTop, ∀ t < 1, ∀ (U : Finset (Fin 3 → ℤ)) (θ : (Fin 3 → ℤ) → ℝ), (∀ (j : Fin 3 → ℤ), θ j ∈ Set.Icc 0 (cellVolume G)⁻¹) → ∑ j ∈ U, θ j ≤ t * ↑n ^ 3 / fermiVolume e → ↑n ^ 3 * b - ((|b| + 2 * binding e) * ∑ σ, K σ / x σ) / (1 - t) ^ 2 ≤ Motif.finiteEnergy G e n U θ (Cell.motif φ C)
  filter_upwards [low, (tendsto_pow_atTop three_ne_zero).eventually_ge_atTop 2]
    with n low two t ht U θ hθ few
  -- Each spin has room for its share of the electrons.
  --> n : ℕ
  --> low : ∀ (ψ : (Fin (n ^ 3) → Space) → ℝ), IsState (n ^ 3) (up n) ψ → ↑n ^ 3 * b ≤ energy (potential e n) ψ
  --> two : 2 ≤ n ^ 3;  t : ℝ;  ht : t < 1;  U : Finset (Fin 3 → ℤ);  θ : (Fin 3 → ℤ) → ℝ
  --> hθ : ∀ (j : Fin 3 → ℤ), θ j ∈ Set.Icc 0 (cellVolume G)⁻¹
  --> few : ∑ j ∈ U, θ j ≤ t * ↑n ^ 3 / fermiVolume e
  obtain ⟨lower, upper⟩ := abs_lt.1 (neutral ▸ spins n : |_ - x true * _| < _)
  --> lower : -1 < ↑(up n) - x true * ↑n ^ 3;  upper : ↑(up n) - x true * ↑n ^ 3 < 1
  have share (σ) : 0 ≤ x σ * n ^ 3 := by positivity [hx σ]
  obtain ⟨down, total⟩ : ∃ down, up n + down = n ^ 3 := Nat.le.dest <| Nat.le_of_lt_add_one <| by
    --> ⊢ up n < n ^ 3 + 1
    rify
    --> ⊢ ↑(up n) < ↑n ^ 3 + 1
    linear_combination upper + share false + n ^ 3 * one
  have total' : (up n + down : ℝ) = n ^ 3 := mod_cast total
  have room (σ) : x σ * n ^ 3 < (cond σ (up n) down : ℕ) + 1 := by
    cases σ <;> dsimp only [cond] <;> linarith [congr($one * n ^ 3)]
  have mean (σ) : Superposition.number (fun _ => C) (translates G U θ w) σ ≤ t * (x σ * n ^ 3) := by
    rw [number_translates U hw C (hθ · |>.1)]
    --> ⊢ (∑ j ∈ U, θ j) * Cell.filling φ C σ ≤ t * (x σ * ↑n ^ 3)
    exact (mul_le_mul_of_nonneg_right few (C.filling_nonneg φ σ)).trans_eq (by ring)
  -- Apply the variational principle to the finite crystal.
  --> mean : ∀ (σ : Bool), Superposition.number (fun x => C) (translates G U θ w) σ ≤ t * (x σ * ↑n ^ 3)
  rw [← total] at low two
  --> two : 2 ≤ up n + down
  --> low : ∀ (ψ : (Fin (up n + down) → Space) → ℝ), IsState (up n + down) (up n) ψ → …
  grw [← energy_translates U hw C (hθ · |>.1), sub_le_iff_le_add,
    ← penalty_le he (target := (cond · (up n) down)) total' (total' ▸ mod_cast two) ht hx room
      mean hK (variance · U θ hθ)]
  --> ⊢ ↑n ^ 3 * b ≤ Superposition.energy (fun x => C) (translates G U θ w) e n + penalty e (fun x => bif x then up n else down) (↑n ^ 3 * b) (Superposition.number (fun x => C) (translates G U θ w)) (Superposition.variance (fun x => C) (translates G U θ w))
  exact (h.isBessel U hw hG hθ).le_energy _ he low two fun σ =>
    ((mean σ).trans (mul_le_of_le_one_left (share σ) ht.le)).trans_lt (room σ)

variable (pos : 0 < ∑ σ, C.filling φ σ)
include pos

/-- The bound for smooth amplitudes, in any unit of momentum. -/
theorem le_of_smooth (smooth : ContDiff ℝ ∞ φ) : b ≤ C.crystalEnergy G e φ := by
  have ratio := div_pos (fermiVolume_pos he) pos
  --> ratio : 0 < fermiVolume e / ∑ σ, Cell.filling φ C σ
  have hs : 0 < C.unit e φ := Real.rpow_pos_of_pos ratio _
  have cube : C.unit e φ ^ 3 * ∑ σ, C.filling φ σ = fermiVolume e :=
    (eq_div_iff pos.ne').1 (Real.rpow_inv_natCast_pow ratio.le three_ne_zero)
  have key := (h.dilate hs).le_of_neutral C he (by rw [cellVolume_smul G hs]; positivity) low
  simp only [C.filling_dilate hs, ← mul_sum, mul_div_mul_left _ _ (pow_pos hs 3).ne'] at key
  --> key : HasFraction up (Cell.filling φ C true / ∑ i, Cell.filling φ C i) → (ContDiff ℝ ∞ fun k => φ ((Cell.unit e φ C)⁻¹ • k)) → Cell.unit e φ C ^ 3 * ∑ i, Cell.filling φ C i = fermiVolume e → b ≤ ((Cell.motif (fun k => φ ((Cell.unit e φ C)⁻¹ • k)) C).kinetic + Motif.interaction (Cell.unit e φ C • G) (Cell.motif (fun k => φ ((Cell.unit e φ C)⁻¹ • k)) C)) / fermiVolume e
  refine (key spins (by fun_prop) cube).trans_eq ?_
  --> ⊢ ((Cell.motif (fun k => φ ((Cell.unit e φ C)⁻¹ • k)) C).kinetic + Motif.interaction (Cell.unit e φ C • G) (Cell.motif (fun k => φ ((Cell.unit e φ C)⁻¹ • k)) C)) / fermiVolume e = Cell.crystalEnergy G e φ C
  rw [C.interaction_dilate hs, C.motif_dilate hs, ← cube, Cell.crystalEnergy]
  field

/-- **The energy of a crystal of cells is an upper bound** on that of jellium with the same fraction
of up spins. -/
theorem le_crystalEnergy : b ≤ C.crystalEnergy G e φ := by
  obtain ⟨ψ, family, start, smeared⟩ := h.confined.exists_family
  -- Smoothing keeps a different fraction of each spin. An absent spin stays absent.
  --> ψ : ℝ → Space → Bool → ι → ℂ;  family : ConfinedFamily ψ 0;  start : ψ 0 = φ
  --> smeared : ∀ ε > 0, ∃ b, ψ ε = smear b φ
  let kept (σ ε) := if C.filling φ σ = 0 then 1 else C.filling (ψ ε) σ / C.filling φ σ
  have kept_zero (σ) : kept σ 0 = 1 := by simp +contextual [kept, start]
  have continuous (σ) : ContinuousAt (kept σ) 0 := by
    unfold kept
    --> ⊢ ContinuousAt (fun ε => if Cell.filling φ C σ = 0 then 1 else Cell.filling (ψ ε) C σ / Cell.filling φ C σ) 0
    split
    --> h✝ : Cell.filling φ C σ = 0  ⊢ ContinuousAt (fun ε => 1) 0
    exacts [continuousAt_const, (family.continuousAt_filling C σ).div_const _]
  have filling (σ ε) (hε : 0 < ε) : C.filling (ψ ε) σ = kept σ ε * C.filling φ σ := by
    obtain ⟨b, eq⟩ := smeared ε hε
    --> low : IsLowerBound e up b✝;  b : ContDiffBump 0;  eq : ψ ε = smear b φ
    by_cases zero : C.filling φ σ = 0 <;> simp [kept, zero, eq, C.filling_smear h.confined]
  -- We fade both spins to the lesser fraction, which restores their ratio.
  let least (ε) := min (kept true ε) (kept false ε)
  have least_zero : least 0 = 1 := by simp [least, kept_zero]
  have near : ContinuousAt least 0 := (continuous _).min (continuous _)
  have limit := (family.map₂
    (.const (continuousAt_pi.2 fun σ => near.div₀ (continuous σ) (by simp [kept_zero])))
    (fun x a σ i => √(a σ) * x σ i) (zero := fun _ => by ext; simp)).continuousAt_crystalEnergy
    (e := e) C hG
  --> limit : 0 < ∑ σ, Cell.filling (fun k σ i => ↑√(least 0 / kept σ 0) * ψ 0 k σ i) C σ → ContinuousAt (fun a => Cell.crystalEnergy G e (fun k σ i => ↑√(least a / kept σ a) * ψ a k σ i) C) 0
  simp only [ContinuousAt, least_zero, kept_zero, div_one, Real.sqrt_one, Complex.ofReal_one,
    one_mul, start] at limit
  -- The energies of these smooth amplitudes converge, and each is an upper bound.
  --> limit : 0 < ∑ x, Cell.filling (fun k σ i => φ k σ i) C x → Tendsto … (𝓝 0) (𝓝 (Cell.crystalEnergy G e (fun k σ i => φ k σ i) C))
  refine ge_of_tendsto (x := 𝓝[>] 0) ((limit pos).mono_left nhdsWithin_le_nhds) ?_
  --> ⊢ ∀ᶠ (c : ℝ) in 𝓝[>] 0, b ≤ Cell.crystalEnergy G e (fun k σ i => ↑√(least c / kept σ c) * ψ c k σ i) C
  refine eventually_nhdsWithin_iff.2
    ((near.eventually_const_lt (least_zero ▸ one_pos)).mono fun ε (some : 0 < _) hε => ?_)
  --> ε : ℝ;  some : 0 < least ε;  hε : ε ∈ Set.Ioi 0
  --> ⊢ b ≤ Cell.crystalEnergy G e (fun k σ i => ↑√(least ε / kept σ ε) * ψ ε k σ i) C
  have le (σ) : least ε ≤ kept σ ε := by cases σ <;> simp [least]
  have faded (σ) : C.filling (fun k σ i => √(least ε / kept σ ε) * ψ ε k σ i) σ =
      least ε * C.filling φ σ := by
    have := some.trans_le (le σ)
    --> this : 0 < kept σ ε
    simp only [Cell.filling.eq_1 fun k σ i => _ * _, C.norm_remove_faded (div_pos some this).le,
      integral_const_mul]
    --> ⊢ least ε / kept σ ε * ∫ (a : Space), ‖C.remove (ψ ε a σ)‖ ^ 2 = least ε * Cell.filling φ C σ
    rw [← Cell.filling, filling σ ε hε]
    --> ⊢ least ε / kept σ ε * (kept σ ε * Cell.filling φ C σ) = least ε * Cell.filling φ C σ
    field
  obtain ⟨b, eq⟩ := smeared ε hε
  --> low : IsLowerBound e up b✝;  b : ContDiffBump 0;  eq : ψ ε = smear b φ
  --> ⊢ b✝ ≤ Cell.crystalEnergy G e (fun k σ i => ↑√(least ε / kept σ ε) * ψ ε k σ i) C
  have smooth := eq ▸ h.confined.contDiff_smear b
  --> smooth : ContDiff ℝ ∞ (ψ ε)
  refine ((eq ▸ h.smear b).fade
      fun σ => div_le_one_of_le₀ (le σ) (some.le.trans (le σ))).le_of_smooth
      C he hG low ?_ ?_ (by fun_prop) <;>
    simp only [faded, ← mul_sum, mul_div_mul_left _ _ some.ne']
  --> ⊢ HasFraction up (Cell.filling φ C true / ∑ i, Cell.filling φ C i)
  exacts [spins, mul_pos some pos]

end IsBloch

end Jellium.Cells

end Jellium.Upper.Cells.Bound

/-!
----------------------------------------------------------------------------------------------------
# Chapter 7. The upper bound from cells

`Cells.Checks.not_isLowerBound` evaluates that energy, for orbitals that are step functions of the
momentum.

* `Cells.Tensor`: Sums that separate along the three axes
* `Cells.Tents`: The overlaps of step functions in one dimension
* `Cells.Gaussians`: Coulomb integrals by sums of Gaussians
* `Cells.Mesh`: Step functions of the momentum
* `Cells.Determinants`: The density matrices of the certificate's cell
* `Cells.Lattice`: The lattice of the certificate, and its mean field
* `Cells.Clouds`: The energy of the cumulant
* `Cells.Main`: The upper bound from a crystal of cells
-/

section Jellium.Upper.Cells.Tensor

/-!
# Sums that separate along the three axes

All the functions of the certificate are sums of products `a(x) b(y) c(z)`, with an array of
coefficients. The lemmas here reduce their products, integrals and changes of basis to one
dimension. The sums are nested as in the numerics, which go through the axes one at a time.
-/

open MeasureTheory Finset
open scoped Shortcuts

namespace Jellium.Cells

variable {α β ι : Type} (s : Finset α) (f g : α → α → α → ℝ)

/-- The numerics often run through two indices in one loop. -/
theorem sum_div_mod (m n : ℕ) (f : ℕ → ℕ → ℝ) :
    ∑ i ∈ range (m * n), f (i / m) (i % m) = ∑ a ∈ range n, ∑ b ∈ range m, f a b := by
  simp only [sum_range, ← Fintype.sum_prod_type']
  exact Fintype.sum_equiv ((finCongr (mul_comm m n)).trans finProdFinEquiv.symm) _ _ fun _ => rfl

/-- The array `f`, contracted with the vector `a i` along each axis `i`. -/
def contract (a : Fin 3 → α → ℝ) : ℝ :=
  ∑ x ∈ s, a 0 x * ∑ y ∈ s, a 1 y * ∑ z ∈ s, a 2 z * f x y z

/-- The array `f`, multiplied by the matrix `A i` along each axis `i`. -/
def transform (A : Fin 3 → β → α → ℝ) (j k l : β) : ℝ := contract s f ![A 0 j, A 1 k, A 2 l]

/-- All products of an entry of `f` and an entry of `g`. -/
def outer (x y z : α × α) : ℝ := f x.1 y.1 z.1 * g x.2 y.2 z.2

variable {s f g} {r : Finset β} {a b : Fin 3 → α → ℝ}

theorem contract_eq_sum :
    contract s f a = ∑ x ∈ s ×ˢ s ×ˢ s, a 0 x.1 * (a 1 x.2.1 * a 2 x.2.2) * f x.1 x.2.1 x.2.2 := by
  simp only [contract, sum_product, mul_sum, mul_assoc]

theorem contract_sum (t : Finset ι) (c : ι → ℝ) (f : ι → α → α → α → ℝ) :
    contract s (fun x y z => ∑ m ∈ t, c m * f m x y z) a = ∑ m ∈ t, c m * contract s (f m) a := by
  simp only [contract_eq_sum, mul_sum, mul_left_comm (c _), sum_comm (t := t)]

theorem contract_scale (c : Fin 3 → ℝ) :
    contract s f (fun i x => c i * a i x) = (∏ i, c i) * contract s f a := by
  simp only [contract_eq_sum, mul_sum, Fin.prod_univ_three]
  --> ⊢ ∑ x ∈ s ×ˢ s ×ˢ s, c 0 * a 0 x.1 * (c 1 * a 1 x.2.1 * (c 2 * a 2 x.2.2)) * f x.1 x.2.1 x.2.2 = ∑ i ∈ s ×ˢ s ×ˢ s, c 0 * c 1 * c 2 * (a 0 i.1 * (a 1 i.2.1 * a 2 i.2.2) * f i.1 i.2.1 i.2.2)
  exact sum_congr rfl fun _ _ => by ring

theorem contract_mul_contract :
    contract s f a * contract s g b =
      contract (s ×ˢ s) (outer f g) fun i x => a i x.1 * b i x.2 := by
  simp only [contract, sum_product, sum_mul_sum, mul_mul_mul_comm (a ..) _ (b ..), outer]

/-- A change of basis along each axis. -/
theorem contract_eq_transform (A : Fin 3 → β → α → ℝ) (b : Fin 3 → β → ℝ)
    (h : ∀ i, ∀ x ∈ s, a i x = ∑ j ∈ r, b i j * A i j x) :
    contract s f a = contract r (transform s f A) b := by
  simp only [transform, contract_eq_sum, mul_sum]
  --> ⊢ ∑ x ∈ s ×ˢ s ×ˢ s, a 0 x.1 * (a 1 x.2.1 * a 2 x.2.2) * f x.1 x.2.1 x.2.2 = ∑ x ∈ r ×ˢ r ×ˢ r, ∑ i ∈ s ×ˢ s ×ˢ s, b 0 x.1 * (b 1 x.2.1 * b 2 x.2.2) * (![A 0 x.1, A 1 x.2.1, A 2 x.2.2] 0 i.1 * (![A 0 x.1, A 1 x.2.1, A 2 x.2.2] 1 i.2.1 * ![A 0 x.1, A 1 x.2.1, A 2 x.2.2] 2 i.2.2) * f i.1 i.2.1 i.2.2)
  rw [sum_comm]
  --> ⊢ … = ∑ y ∈ s ×ˢ s ×ˢ s, ∑ x ∈ r ×ˢ r ×ˢ r, b 0 x.1 * (b 1 x.2.1 * b 2 x.2.2) * (![A 0 x.1, A 1 x.2.1, A 2 x.2.2] 0 y.1 * (![A 0 x.1, A 1 x.2.1, A 2 x.2.2] 1 y.2.1 * ![A 0 x.1, A 1 x.2.1, A 2 x.2.2] 2 y.2.2) * f y.1 y.2.1 y.2.2)
  refine sum_congr rfl fun x hx => ?_
  --> x : α × α × α;  hx : x ∈ s ×ˢ s ×ˢ s
  --> ⊢ … = ∑ x_1 ∈ r ×ˢ r ×ˢ r, b 0 x_1.1 * (b 1 x_1.2.1 * b 2 x_1.2.2) * (![A 0 x_1.1, A 1 x_1.2.1, A 2 x_1.2.2] 0 x.1 * (![A 0 x_1.1, A 1 x_1.2.1, A 2 x_1.2.2] 1 x.2.1 * ![A 0 x_1.1, A 1 x_1.2.1, A 2 x_1.2.2] 2 x.2.2) * f x.1 x.2.1 x.2.2)
  simp only [mem_product] at hx
  --> hx : x.1 ∈ s ∧ x.2.1 ∈ s ∧ x.2.2 ∈ s
  simp only [h, hx, sum_mul_sum, ← sum_product']
  --> ⊢ (∑ x_1 ∈ r ×ˢ r ×ˢ r, b 0 x_1.1 * A 0 x_1.1 x.1 * (b 1 x_1.2.1 * A 1 x_1.2.1 x.2.1 * (b 2 x_1.2.2 * A 2 x_1.2.2 x.2.2))) * f x.1 x.2.1 x.2.2 = …
  exact (sum_mul ..).trans (sum_congr rfl fun _ _ => by simp; /-> x✝¹ : β × β × β;  x✝ : x✝¹ ∈ r ×ˢ r ×ˢ r  ⊢ b 0 x✝¹.1 * A 0 x✝¹.1 x.1 * (b 1 x✝¹.2.1 * A 1 x✝¹.2.1 x.2.1 * (b 2 x✝¹.2.2 * A 2 x✝¹.2.2 x.2.2)) * f x.1 x.2.1 x.2.2 = b 0 x✝¹.1 * (b 1 x✝¹.2.1 * b 2 x✝¹.2.2) * (A 0 x✝¹.1 x.1 * (A 1 x✝¹.2.1 x.2.1 * A 2 x✝¹.2.2 x.2.2) * f x.1 x.2.1 x.2.2) -/ ring)

/-- A bilinear form that is diagonal along each axis, in the bases `A` and `B`, is diagonal. -/
theorem contract_outer {c : Fin 3 → α × α → ℝ} (A B : Fin 3 → β → α → ℝ) (w : Fin 3 → β → ℝ)
    (h : ∀ i, ∀ x ∈ s, ∀ y ∈ s, c i (x, y) = ∑ j ∈ r, w i j * (A i j x * B i j y)) :
    contract (s ×ˢ s) (outer f g) c = contract r (transform s f A * transform s g B) w :=
  (contract_eq_transform (fun i j (x : α × α) => A i j x.1 * B i j x.2) w (by grind)).trans <|
    congrArg (contract r · w) <| funext₃ fun j k l =>
      (contract_mul_contract (a := ![A 0 j, A 1 k, A 2 l]) (b := ![B 0 j, B 1 k, B 2 l])).symm

/-- The indices along each axis may be renamed by a map `u`. -/
theorem contract_comp (u : β → α) (b : Fin 3 → β → ℝ)
    (h : ∀ i (F : α → ℝ), ∑ j ∈ r, b i j * F (u j) = ∑ x ∈ s, a i x * F x) :
    contract s f a = contract r (fun j k l => f (u j) (u k) (u l)) b := by
  simp only [contract, ← h]

/-- Fubini's theorem, for a sum of products of functions `A i x` of the three coordinates. -/
theorem hasIntegral_contract {A : Fin 3 → α → ℝ → ℝ}
    (h : ∀ i, ∀ x ∈ s, HasIntegral (A i x) (a i x)) :
    HasIntegral (fun k : Space => contract s f fun i x => A i x (k i)) (contract s f a) := by
  simp only [contract_eq_sum]
  --> ⊢ HasIntegral (fun k => ∑ x ∈ s ×ˢ s ×ˢ s, A 0 x.1 (k.ofLp 0) * (A 1 x.2.1 (k.ofLp 1) * A 2 x.2.2 (k.ofLp 2)) * f x.1 x.2.1 x.2.2) (∑ x ∈ s ×ˢ s ×ˢ s, a 0 x.1 * (a 1 x.2.1 * a 2 x.2.2) * f x.1 x.2.1 x.2.2)
  refine .sum fun ⟨x, y, z⟩ mem => .mul_const ?_ _
  --> x✝ : α × α × α;  x y z : α;  mem : (x, y, z) ∈ s ×ˢ s ×ˢ s
  --> ⊢ HasIntegral (fun k => A 0 (x, y, z).1 (k.ofLp 0) * (A 1 (x, y, z).2.1 (k.ofLp 1) * A 2 (x, y, z).2.2 (k.ofLp 2))) (a 0 (x, y, z).1 * (a 1 (x, y, z).2.1 * a 2 (x, y, z).2.2))
  replace h (i) := h i (![x, y, z] i) (by fin_cases i <;> simp_all)
  --> h : ∀ (i : Fin 3), HasIntegral (A i (![x, y, z] i)) (a i (![x, y, z] i))
  simpa [(h _).eq, Fin.prod_univ_three, mul_assoc] using
    HasIntegral.map ⟨.fintype_prod (h · |>.1), integral_fintype_prod_volume_eq_prod _⟩
      (PiLp.volume_preserving_ofLp (Fin 3))

/-- The overlap of two such sums, at the displacement `q`, follows from those of their factors. -/
theorem hasIntegral_overlap (A B : Fin 3 → α → ℝ → ℝ) (q : Space) {c : Fin 3 → α → α → ℝ}
    (h : ∀ i, ∀ x ∈ s, ∀ y ∈ s, HasIntegral (fun t => A i x t * B i y (t + q i)) (c i x y)) :
    HasIntegral (fun p : Space =>
        contract s f (fun i x => A i x (p i)) * contract s g fun i x => B i x ((p + q) i))
      (contract (s ×ˢ s) (outer f g) fun i x => c i x.1 x.2) :=
  (hasIntegral_contract fun i (_ : α × α) mem =>
    h i _ (mem_product.1 mem).1 _ (mem_product.1 mem).2).congr
    (fun _ => contract_mul_contract) rfl

end Jellium.Cells

end Jellium.Upper.Cells.Tensor

section Jellium.Upper.Cells.Tents

/-!
# The overlaps of step functions in one dimension

A *box* is the indicator of a unit interval of momenta. As a function of their displacement, the
overlap of two boxes is a *tent*. So the overlap of two step functions is a sum of tents, whose
coefficients form a discrete convolution.

A discrete Fourier transform turns that convolution into a product. If the mesh has `N` steps, then
the `N` points `θ j = π (j + 1 / 2) / N` of real space suffice, and no error arises:

    tent (t - d) = ∑ j, lobe 0 j t * cos (d * θ j) + lobe 1 j t * sin (d * θ j).

The numerics call `N` `up_size`, and those cosines and sines `up_wave 0 j d` and `up_wave 1 j d`.

## Main statements

* `hasIntegral_box_mul_box`: the overlap of two boxes.
* `tent_eq_sum`: the Fourier expansion of a tent.
-/

open MeasureTheory Finset Real Numerics
open scoped Shortcuts

noncomputable section

namespace Jellium.Cells

/-- The indicator of the unit interval that starts at `c`. -/
def box (c : ℤ) (t : ℝ) : ℝ := if ⌊t⌋ = c then 1 else 0

/-- The triangle of height `1` between `-1` and `1`. -/
def tent (t : ℝ) : ℝ := max (1 - |t|) 0

/-- The weight of the point `j` of real space in an even or odd overlap, at the displacement `t`. It
joins the values of a cosine or a sine at the integers by straight lines. -/
def lobe (odd j : ℕ) (t : ℝ) : ℝ :=
  (if t < 0 then -1 else 1) ^ odd * ∑ n ∈ range up_size, tent (|t| - n) * up_harmonic odd n j

private theorem hasIntegral_interval {f : ℝ → ℝ} (hf : Continuous f) (a b : ℝ) :
    HasIntegral ((Set.Ico a b).indicator f) (∫ t in .Ico a b, f t) :=
  ⟨(hf.integrableOn_Icc.mono_set Set.Ico_subset_Icc_self).integrable_indicator measurableSet_Ico,
    integral_indicator measurableSet_Ico⟩

theorem hasIntegral_mul_box (f : ℝ → ℝ) (c : ℤ) (hf : Continuous f := by fun_prop) :
    HasIntegral (fun t => f t * box c t) (∫ t in c..c + 1, f t) :=
  (hasIntegral_interval hf c (c + 1)).congr (by simp [box, Set.indicator, Int.floor_eq_iff])
    (by rw [intervalIntegral.integral_of_le (by simp), integral_Ico_eq_integral_Ioc])

/-- **The overlap of two boxes is a tent.** -/
theorem hasIntegral_box_mul_box (c d : ℤ) (q : ℝ) :
    HasIntegral (fun t => box c t * box d (t + q)) (tent (q - (d - c))) := by
  refine (hasIntegral_interval continuous_one (max c (d - q)) (min ↑c (d - q) + 1)).congr
    (fun t => ?_) ?_
  --> t : ℝ
  --> ⊢ box c t * box d (t + q) = (Set.Ico (max (↑c) (↑d - q)) (min (↑c) (↑d - q) + 1)).indicator 1 t
  · simp only [box, Int.floor_eq_iff, Set.indicator, Pi.one_apply]
    --> ⊢ ((if ↑c ≤ t ∧ t < ↑c + 1 then 1 else 0) * if ↑d ≤ t + q ∧ t + q < ↑d + 1 then 1 else 0) = if t ∈ Set.Ico (max (↑c) (↑d - q)) (min (↑c) (↑d - q) + 1) then 1 else 0
    grind
  --> ⊢ tent (q - (↑d - ↑c)) = ∫ (t : ℝ) in Set.Ico (max (↑c) (↑d - q)) (min (↑c) (↑d - q) + 1), 1 t
  · simp only [tent, Pi.one_apply, setIntegral_const, volume_real_Ico, smul_eq_mul]
    --> ⊢ max (1 - |q - (↑d - ↑c)|) 0 = max (min (↑c) (↑d - q) + 1 - max (↑c) (↑d - q)) 0 * 1
    grind

/-- The grid in real space tells the momentum `0` from all others below twice the mesh's size. -/
theorem sum_wave {m : ℤ} (h : |m| < 2 * up_size) :
    (∑ j ∈ range up_size, up_wave 0 j m) / up_size = if m = 0 then 1 else 0 := by
  have pos : (up_size : ℝ) ≠ 0 := Nat.cast_ne_zero.2 (by grind)
  split_ifs with zero
  --> zero : m = 0  ⊢ (∑ j ∈ range up_size, up_wave 0 j ↑m) / ↑up_size = 1
  · simp [zero, up_wave, pos]
  -- Times this sine, the sum telescopes to `sin (m * π) / 2`.
  --> zero : ¬m = 0  ⊢ (∑ j ∈ range up_size, up_wave 0 j ↑m) / ↑up_size = 0
  have ne : sin (m * π / up_size / 2) ≠ 0 := sin_ne_zero_iff.2 fun n eq =>
    zero <| Int.eq_zero_of_abs_lt_dvd ⟨n, by field_simp at eq; rify; linarith⟩ h
  have key := sin_mul_sum_cos up_size (m * π / up_size) (m * π / up_size / 2)
  --> key : sin (↑m * π / ↑up_size / 2) * ∑ i ∈ range up_size, cos (↑m * π / ↑up_size * ↑i + ↑m * π / ↑up_size / 2) = sin (↑up_size * (↑m * π / ↑up_size) / 2) * cos ((↑up_size - 1) * (↑m * π / ↑up_size) / 2 + ↑m * π / ↑up_size / 2)
  have double := sin_two_mul (m * π / 2)
  --> double : sin (2 * (↑m * π / 2)) = 2 * sin (↑m * π / 2) * cos (↑m * π / 2)
  rw [mul_div_cancel₀ _ two_ne_zero, sin_int_mul_pi] at double
  --> double : 0 = 2 * sin (↑m * π / 2) * cos (↑m * π / 2)
  rw [← add_div, ← add_one_mul, sub_add_cancel, mul_div_cancel₀ _ pos] at key
  --> key : … = sin (↑m * π / 2) * cos (↑m * π / 2)
  rw [sum_congr rfl fun j _ => show up_wave 0 j m = cos (m * π / up_size * j + m * π / up_size / 2)
    from congrArg cos (by ring)]
  --> ⊢ (∑ j ∈ range up_size, cos (↑m * π / ↑up_size * ↑j + ↑m * π / ↑up_size / 2)) / ↑up_size = 0
  grind

/-- **The Fourier expansion of a tent**, whose peak `d` is the distance between two momenta `a` and
`b` of the mesh. Each term is a wave of `a` times a wave of `b`. -/
theorem tent_eq_sum (a b t : ℝ) {d : ℤ} (hd : d = b - a) (h : |d| < up_size) :
    tent (t - d) = ∑ j ∈ range up_size,
      (lobe 0 j t * (up_wave 0 j a * up_wave 0 j b + up_wave 1 j a * up_wave 1 j b) +
        lobe 1 j t * (up_wave 0 j a * up_wave 1 j b - up_wave 1 j a * up_wave 0 j b)) := by
  wlog! pos : 0 ≤ t
  --> this : ∀ (a b t : ℝ) {d : ℤ}, ↑d = b - a → |d| < ↑up_size → 0 ≤ t → tent (t - ↑d) = ∑ j ∈ range up_size, (lobe 0 j t * (up_wave 0 j a * up_wave 0 j b + up_wave 1 j a * up_wave 1 j b) + lobe 1 j t * (up_wave 0 j a * up_wave 1 j b - up_wave 1 j a * up_wave 0 j b))
  --> pos : t < 0
  · convert this b a (-t) (d := -d) (by simp [hd]) (by simpa) (by linarith) using 1
    --> ⊢ tent (t - ↑d) = tent (-t - ↑(-d))
    · rw [tent, tent, Int.cast_neg, neg_sub_neg, abs_sub_comm]
    --> ⊢ … = ∑ j ∈ range up_size, (lobe 0 j (-t) * (up_wave 0 j b * up_wave 0 j a + up_wave 1 j b * up_wave 1 j a) + lobe 1 j (-t) * (up_wave 0 j b * up_wave 1 j a - up_wave 1 j b * up_wave 0 j a))
    · exact sum_congr rfl fun _ _ => by simp [lobe, pos, pos.not_gt]; /-> x✝¹ : ℕ;  x✝ : x✝¹ ∈ range up_size  ⊢ (long) -/ ring
  -- A sum of cosines picks the peak `d` among the natural numbers. Negative peaks are out of reach.
  --> pos : 0 ≤ t
  trans ∑ n ∈ range up_size,
    tent (t - n) * ((∑ j ∈ range up_size, up_wave 0 j (n - d : ℤ)) / up_size)
  --> ⊢ tent (t - ↑d) = ∑ n ∈ range up_size, tent (t - ↑n) * ((∑ j ∈ range up_size, up_wave 0 j ↑(↑n - d)) / ↑up_size)
  · rw [sum_congr rfl fun n hn => by rw [sum_wave (by grind)]]
    --> ⊢ tent (t - ↑d) = ∑ n ∈ range up_size, tent (t - ↑n) * if ↑n - d = 0 then 1 else 0
    obtain d | d := d
    --> d : ℕ;  hd : ↑(Int.ofNat d) = b - a;  h : |Int.ofNat d| < ↑up_size
    --> ⊢ tent (t - ↑(Int.ofNat d)) = ∑ n ∈ range up_size, tent (t - ↑n) * if ↑n - Int.ofNat d = 0 then 1 else 0
    · simp [sub_eq_zero, show d < up_size by grind]
    --> d : ℕ;  hd : ↑(Int.negSucc d) = b - a;  h : |Int.negSucc d| < ↑up_size
    --> ⊢ tent (t - ↑(Int.negSucc d)) = ∑ n ∈ range up_size, tent (t - ↑n) * if ↑n - Int.negSucc d = 0 then 1 else 0
    · rw [sum_eq_zero fun n _ => by rw [ite_eq_right (by omega), mul_zero]]
      --> ⊢ tent (t - ↑(Int.negSucc d)) = 0
      exact max_eq_right (sub_nonpos.2 (le_abs.2 (.inl (by push_cast; /-> ⊢ 1 ≤ t - -(↑d + 1) -/ linarith))))
  --> ⊢ ∑ n ∈ range up_size, tent (t - ↑n) * ((∑ j ∈ range up_size, up_wave 0 j ↑(↑n - d)) / ↑up_size) = …
  simp only [lobe, pos.not_gt, ite_false, one_pow, one_mul, abs_of_nonneg pos, sum_mul, sum_div,
    mul_sum, ← sum_add_distrib]
  --> ⊢ ∑ x ∈ range up_size, ∑ i ∈ range up_size, tent (t - ↑x) * (up_wave 0 i ↑(↑x - d) / ↑up_size) = ∑ x ∈ range up_size, ∑ x_1 ∈ range up_size, (tent (t - ↑x_1) * up_harmonic 0 x_1 x * (up_wave 0 x a * up_wave 0 x b + up_wave 1 x a * up_wave 1 x b) + tent (t - ↑x_1) * up_harmonic 1 x_1 x * (up_wave 0 x a * up_wave 1 x b - up_wave 1 x a * up_wave 0 x b))
  refine sum_comm.trans (sum_congr rfl fun j _ => sum_congr rfl fun n _ => ?_)
  --> j : ℕ;  x✝¹ : j ∈ range up_size;  n : ℕ;  x✝ : n ∈ range up_size
  --> ⊢ tent (t - ↑n) * (up_wave 0 j ↑(↑n - d) / ↑up_size) = tent (t - ↑n) * up_harmonic 0 n j * (up_wave 0 j a * up_wave 0 j b + up_wave 1 j a * up_wave 1 j b) + tent (t - ↑n) * up_harmonic 1 n j * (up_wave 0 j a * up_wave 1 j b - up_wave 1 j a * up_wave 0 j b)
  simp [up_harmonic, up_wave, hd, sub_mul, cos_sub, sin_sub]
  ring

end Jellium.Cells

end

end Jellium.Upper.Cells.Tents

section Jellium.Upper.Cells.Gaussians

/-!
# Coulomb integrals by sums of Gaussians

The potential `4 π / q ^ 2` doesn't separate along the axes, but a Gaussian does. So `Weights.py`
replaces the potential by a sum of Gaussians, the *fit*, which is the trapezoidal rule in `log s`
for

    1 / q ^ 2 = ∫ s in 0..∞, exp (-s * q ^ 2).

We needn't analyse that rule. The mean square of its relative error is another sum of Gaussian
integrals, which the checker evaluates.

## Main statements

* `hasIntegral_single` and `hasIntegral_double`: the integrals of a Gaussian against one tent and
  two tents.
* `FitChecks.integral_le`: what it costs to replace the potential by the fit.
-/

open MeasureTheory Finset Real Numerics Jellium.Math
open scoped Shortcuts

noncomputable section

namespace Jellium.Cells

/-- The Gaussian number `g` of the fit. -/
def gaussian (g : ℕ) (t : ℝ) : ℝ := exp (-up_exponent g * t ^ 2)

/-- The sum of Gaussians that stands for `4 π / r ^ 2`. -/
def fit (r : ℝ) : ℝ := 2 * π * ∑ g ∈ range up_gaussians, up_exponent g * gaussian g r

/-- The assertions of `Weights.py`. -/
structure FitChecks : Prop where
  half_pos : 0 < up_half
  ripple_pos : 0 < up_ripple
  /-- Up to `up_radius`, the relative error has a root mean square of at most `up_ripple`. -/
  square_le : up_radius + ∑ g ∈ range up_gaussians, up_exponent g / 2 *
    (∑ h ∈ range up_gaussians,
        up_exponent h / 2 * up_primitive 4 (up_exponent g + up_exponent h) up_radius -
      2 * up_primitive 2 (up_exponent g) up_radius) ≤ up_radius * up_ripple ^ 2
  /-- The fit is also repulsive on the grid in real space. -/
  kernel_nonneg : ∀ i < up_size, ∀ j < up_size, ∀ k < up_size, 0 ≤ up_kernel i j k

/-! ### One dimension -/

variable {k m n : ℕ} (g : ℕ)

theorem exponent_pos (h : n < up_size) : 0 < up_exponent g := by
  have := h.pos
  --> this : 0 < up_size
  unfold up_exponent up_radius
  --> ⊢ 0 < rexp (↑g / 2 - 18) / (2 * ↑up_size) ^ 2
  positivity

/-- The first moment of a Gaussian is elementary, and the even ones are Boys's functions. -/
theorem up_primitive_eq {s : ℝ} (h : k = 1 ∧ s ≠ 0 ∨ 2 ∣ k) (x : ℝ) :
    up_primitive k s x = ∫ t in 0..x, t ^ k * exp (-s * t ^ 2) := by
  obtain ⟨rfl, hs⟩ | ⟨k, rfl⟩ := h
  --> hs : s ≠ 0  ⊢ up_primitive 1 s x = ∫ (t : ℝ) in 0..x, t ^ 1 * rexp (-s * t ^ 2)
  · rw [intervalIntegral.integral_deriv_eq_sub' (fun x => (1 - exp (-s * x ^ 2)) / (2 * s))
      (by ext; simp (disch := fun_prop) [_root_.deriv_exp]; field) (by fun_prop) (by fun_prop)]
    --> ⊢ up_primitive 1 s x = (1 - rexp (-s * x ^ 2)) / (2 * s) - (1 - rexp (-s * 0 ^ 2)) / (2 * s)
    simp [up_primitive]
  --> ⊢ up_primitive (2 * k) s x = ∫ (t : ℝ) in 0..x, t ^ (2 * k) * rexp (-s * t ^ 2)
  · conv_rhs => rw [← mul_zero x]; enter [3]; rw [← mul_one x]
    --> ⊢ up_primitive (2 * k) s x = ∫ (t : ℝ) in x * 0..x * 1, t ^ (2 * k) * rexp (-s * t ^ 2)
    rw [up_primitive, ite_eq_right (by omega), ← intervalIntegral.mul_integral_comp_mul_left]
    --> ⊢ x ^ (2 * k + 1) * boys (2 * k / 2) (s * x ^ 2) = x * ∫ (x_1 : ℝ) in 0..1, (x * x_1) ^ (2 * k) * rexp (-s * (x * x_1) ^ 2)
    simp only [boys, Nat.mul_div_right _ two_pos, ← intervalIntegral.integral_const_mul]
    --> ⊢ ∫ (x_1 : ℝ) in 0..1, x ^ (2 * k + 1) * (x_1 ^ (2 * k) * rexp (-(s * x ^ 2) * x_1 ^ 2)) = ∫ (x_1 : ℝ) in 0..1, x * ((x * x_1) ^ (2 * k) * rexp (-s * (x * x_1) ^ 2))
    exact intervalIntegral.integral_congr fun t _ => by ring_nf

/-- The moment `k` of a Gaussian, on the two intervals where `|t|` lies between `n` and `n + 1`. -/
theorem hasIntegral_moment (hk : k < 3) (hn : n < up_size) :
    HasIntegral (fun t => |t| ^ k * gaussian g t * box n |t|) (up_moment g k n) := by
  have right := hasIntegral_mul_box (fun t => t ^ k * exp (-up_exponent g * t ^ 2)) n
  --> right : HasIntegral (fun t => t ^ k * rexp (-up_exponent g * t ^ 2) * box (↑n) t) (∫ (t : ℝ) in ↑↑n..↑↑n + 1, t ^ k * rexp (-up_exponent g * t ^ 2))
  have both := right.add (right.map (Measure.measurePreserving_neg _))
  --> both : HasIntegral (fun x => x ^ k * rexp (-up_exponent g * x ^ 2) * box (↑n) x + (-x) ^ k * rexp (-up_exponent g * (-x) ^ 2) * box (↑n) (-x)) ((∫ (t : ℝ) in ↑↑n..↑↑n + 1, t ^ k * rexp (-up_exponent g * t ^ 2)) + ∫ (t : ℝ) in ↑↑n..↑↑n + 1, t ^ k * rexp (-up_exponent g * t ^ 2))
  have eq := up_primitive_eq (k := k) (s := up_exponent g) (by grind [exponent_pos g hn])
  --> eq : ∀ (x : ℝ), up_primitive k (up_exponent g) x = ∫ (t : ℝ) in 0..x, t ^ k * rexp (-up_exponent g * t ^ 2)
  rw [up_moment, eq, eq, intervalIntegral.integral_interval_sub_left, two_mul, Nat.cast_succ]
  --> ⊢ HasIntegral … ((∫ (x : ℝ) in ↑n..↑n + 1, x ^ k * rexp (-up_exponent g * x ^ 2)) + ∫ (x : ℝ) in ↑n..↑n + 1, x ^ k * rexp (-up_exponent g * x ^ 2))
  · refine (fun same => ⟨both.1.congr same, (integral_congr_ae same).symm.trans both.2⟩) ?_
    --> ⊢ (fun x => … * box (↑n) x + (-x) ^ k * rexp (-up_exponent g * (-x) ^ 2) * box (↑n) (-x)) =ᵐ[volume] fun t => |t| ^ k * gaussian g t * box ↑n |t|
    have zero (t : ℝ) (h : t < 0) : box n t = 0 :=
      ite_eq_right (by grind [Int.floor_nonneg (a := t)])
    filter_upwards [volume.ae_ne 0] with t ne
    --> t : ℝ;  ne : t ≠ 0
    --> ⊢ t ^ k * rexp (-up_exponent g * t ^ 2) * box (↑n) t + (-t) ^ k * rexp (-up_exponent g * (-t) ^ 2) * box (↑n) (-t) = |t| ^ k * gaussian g t * box ↑n |t|
    obtain h | h := ne.lt_or_gt <;> simp [zero, h, abs_of_neg, abs_of_pos, gaussian]
  --> ⊢ IntervalIntegrable (fun t => t ^ k * rexp (-up_exponent g * t ^ 2)) volume 0 ↑(n + 1)
  all_goals exact Continuous.intervalIntegrable (by fun_prop) ..

/-- The integral of a Gaussian against an even function that is quadratic between the integers. -/
theorem hasIntegral_pieces (a b c : ℕ → ℝ) (zero : ∀ i ≥ up_size, a i = 0 ∧ b i = 0 ∧ c i = 0) :
    HasIntegral (fun t => gaussian g t * (a ⌊|t|⌋₊ + b ⌊|t|⌋₊ * |t| + c ⌊|t|⌋₊ * |t| ^ 2))
      (∑ i ∈ range up_size,
        (a i * up_moment g 0 i + b i * up_moment g 1 i + c i * up_moment g 2 i)) := by
  have term {i} (hi : i ∈ range up_size) (k : Fin 3) :=
    (hasIntegral_moment g k.2 (mem_range.1 hi)).const_mul
  --> term : ∀ {i : ℕ}, i ∈ range up_size → ∀ (k : Fin 3) (c : ℝ), HasIntegral (fun x => c * (|x| ^ ↑k * gaussian g x * box ↑i |x|)) (c * up_moment g (↑k) i)
  refine .congr (.sum fun i hi => ((term hi 0 _).add (term hi 1 _)).add (term hi 2 _))
    (fun t => ?_) rfl
  --> t : ℝ
  --> ⊢ … = ∑ i ∈ range up_size, (a i * (|t| ^ ↑0 * gaussian g t * box ↑i |t|) + b i * (|t| ^ ↑1 * gaussian g t * box ↑i |t|) + c i * (|t| ^ ↑2 * gaussian g t * box ↑i |t|))
  simp only [box, ← Int.natCast_floor_eq_floor (abs_nonneg t), Nat.cast_inj]
  --> ⊢ … = ∑ x ∈ range up_size, (a x * (|t| ^ ↑0 * gaussian g t * if ⌊|t|⌋₊ = x then 1 else 0) + b x * (|t| ^ ↑1 * gaussian g t * if ⌊|t|⌋₊ = x then 1 else 0) + c x * (|t| ^ ↑2 * gaussian g t * if ⌊|t|⌋₊ = x then 1 else 0))
  rw [sum_eq_single ⌊|t|⌋₊ (by grind) (by grind)]
  --> ⊢ … = a ⌊|t|⌋₊ * (|t| ^ ↑0 * gaussian g t * if ⌊|t|⌋₊ = ⌊|t|⌋₊ then 1 else 0) + b ⌊|t|⌋₊ * (|t| ^ ↑1 * gaussian g t * if ⌊|t|⌋₊ = ⌊|t|⌋₊ then 1 else 0) + c ⌊|t|⌋₊ * (|t| ^ ↑2 * gaussian g t * if ⌊|t|⌋₊ = ⌊|t|⌋₊ then 1 else 0)
  simp
  --> ⊢ gaussian g t * (a ⌊|t|⌋₊ + b ⌊|t|⌋₊ * |t| + c ⌊|t|⌋₊ * t ^ 2) = a ⌊|t|⌋₊ * gaussian g t + b ⌊|t|⌋₊ * (|t| * gaussian g t) + c ⌊|t|⌋₊ * (t ^ 2 * gaussian g t)
  ring

/-- Between two integers, a tent is a straight line. -/
theorem tent_eq_line (n : ℕ) (t : ℝ) :
    tent (|t| - n) = up_intercept n ⌊|t|⌋₊ + up_slope n ⌊|t|⌋₊ * |t| := by
  have between := And.intro (Nat.floor_le (abs_nonneg t)) (Nat.lt_floor_add_one |t|)
  --> between : ↑⌊|t|⌋₊ ≤ |t| ∧ |t| < ↑⌊|t|⌋₊ + 1
  generalize ⌊|t|⌋₊ = i at *
  --> i : ℕ;  between : ↑i ≤ |t| ∧ |t| < ↑i + 1  ⊢ tent (|t| - ↑n) = up_intercept n i + up_slope n i * |t|
  generalize |t| = x at *
  --> x : ℝ;  between : ↑i ≤ x ∧ x < ↑i + 1  ⊢ tent (x - ↑n) = up_intercept n i + up_slope n i * x
  obtain rfl | rfl | far : n = i ∨ n = i + 1 ∨ n + 1 ≤ i ∨ i + 2 ≤ n := by omega
  --> ⊢ tent (x - ↑n) = up_intercept n n + up_slope n n * x
  iterate 2 simp [tent, up_intercept, up_slope]; grind
  simp only [tent, up_intercept, show up_slope n i = 0 by grind [up_slope], zero_mul]
  --> ⊢ max (1 - |x - ↑n|) 0 = 0 + 0
  rify at far
  --> far : ↑n + 1 ≤ ↑i ∨ ↑i + 2 ≤ ↑n
  grind

/-- The integral of a Gaussian against the tents at `n` and `-n`. -/
theorem hasIntegral_single (h : n < up_size) :
    HasIntegral (fun t => gaussian g t * tent (|t| - n)) (up_single n g) := by
  simpa [tent_eq_line, up_single] using hasIntegral_pieces g (up_intercept n) (up_slope n)
    (fun _ => 0) (by grind [up_intercept, up_slope])

/-- The integral of a Gaussian against a product of two tents. Only neighbours overlap. -/
theorem hasIntegral_double (hm : m < up_size) (hn : n < up_size) :
    HasIntegral (fun t => gaussian g t * (tent (|t| - m) * tent (|t| - n)))
      (if m ≤ n + 1 ∧ n ≤ m + 1 then up_double (m + n) g else 0) := by
  wlog le : m ≤ n
  --> this : ∀ {m n : ℕ} (g : ℕ), m < up_size → n < up_size → m ≤ n → HasIntegral (fun t => gaussian g t * (tent (|t| - ↑m) * tent (|t| - ↑n))) (if m ≤ n + 1 ∧ n ≤ m + 1 then up_double (m + n) g else 0)
  --> le : ¬m ≤ n
  · simpa only [mul_comm, and_comm, add_comm] using this g hn hm (by omega)
  --> le : m ≤ n
  split_ifs with near
  --> near : m ≤ n + 1 ∧ n ≤ m + 1
  --> ⊢ HasIntegral (fun t => gaussian g t * (tent (|t| - ↑m) * tent (|t| - ↑n))) (up_double (m + n) g)
  · rw [up_double, show (m + n) / 2 = m by omega, show (m + n + 1) / 2 = n by omega]
    --> ⊢ HasIntegral … (∑ i ∈ range up_size, (up_intercept m i * up_intercept n i * up_moment g 0 i + (up_intercept m i * up_slope n i + up_slope m i * up_intercept n i) * up_moment g 1 i + up_slope m i * up_slope n i * up_moment g 2 i))
    refine .congr (hasIntegral_pieces g _ _ _ fun i hi => ?_) (fun t => ?_) rfl
    --> i : ℕ;  hi : i ≥ up_size
    --> ⊢ up_intercept m i * up_intercept n i = 0 ∧ up_intercept m i * up_slope n i + up_slope m i * up_intercept n i = 0 ∧ up_slope m i * up_slope n i = 0
    · simp [up_intercept, show up_slope m i = 0 by grind [up_slope]]
    --> t : ℝ
    --> ⊢ … = gaussian g t * (up_intercept m ⌊|t|⌋₊ * up_intercept n ⌊|t|⌋₊ + (up_intercept m ⌊|t|⌋₊ * up_slope n ⌊|t|⌋₊ + up_slope m ⌊|t|⌋₊ * up_intercept n ⌊|t|⌋₊) * |t| + up_slope m ⌊|t|⌋₊ * up_slope n ⌊|t|⌋₊ * |t| ^ 2)
    · rw [tent_eq_line, tent_eq_line]
      --> ⊢ gaussian g t * ((up_intercept m ⌊|t|⌋₊ + up_slope m ⌊|t|⌋₊ * |t|) * (up_intercept n ⌊|t|⌋₊ + up_slope n ⌊|t|⌋₊ * |t|)) = …
      ring
  --> near : ¬(m ≤ n + 1 ∧ n ≤ m + 1)
  --> ⊢ HasIntegral (fun t => gaussian g t * (tent (|t| - ↑m) * tent (|t| - ↑n))) 0
  · have far : (m : ℝ) + 2 ≤ n := mod_cast by omega
    exact ((hasIntegral_single g hm).const_mul 0).congr (by grind [tent]) (by simp)

/-! ### Three dimensions -/

/-- A Gaussian separates along the axes. -/
theorem hasIntegral_gaussian_mul {α : Type} {s : Finset α} (f) {A : α → ℝ → ℝ} {a : α → ℝ}
    (h : ∀ x ∈ s, HasIntegral (fun t => gaussian g t * A x t) (a x)) :
    HasIntegral (fun q : Space => gaussian g ‖q‖ * contract s f fun i x => A x (q i))
      (contract s f fun _ => a) :=
  (hasIntegral_contract fun _ => h).congr (fun q => by
    --> ⊢ (gaussian g ‖q‖ * contract s f fun i x => A x (q.ofLp i)) = contract s f fun i x => gaussian g (q.ofLp i) * A x (q.ofLp i)
    simp only [contract_scale, gaussian, EuclideanSpace.real_norm_sq_eq, mul_sum, exp_sum]) rfl

/-- The sum over the Gaussians can be done once for all arrays `f`, which gives a table of
weights. -/
theorem hasIntegral_fit_mul {F : Space → ℝ} {s : Finset ℕ} {f} (w : ℕ → ℕ → ℝ)
    (h : ∀ g, HasIntegral (fun q => gaussian g ‖q‖ * F q) (contract s f fun _ j => w j g)) :
    HasIntegral (fun q => fit ‖q‖ * F q) (∑ i ∈ s, ∑ j ∈ s, ∑ k ∈ s,
      2 * π * (∑ g ∈ range up_gaussians, up_exponent g * (w i g * w j g * w k g)) * f i j k) := by
  refine .congr (.sum (s := range up_gaussians) fun g _ => (h g).const_mul (2 * π * up_exponent g))
      (fun q => ?_) ?_ <;>
    simp only [fit, contract, mul_sum, sum_mul, mul_assoc, sum_comm (s := s) (t := range _)]

namespace FitChecks

variable (h : FitChecks)
include h

theorem size_pos : 0 < up_size := Nat.mul_pos two_pos h.half_pos

/-- The assertion `square_le`, as an integral. -/
theorem integral_sq_le :
    ∫ r in 0..up_radius, (1 - r ^ 2 * fit r / (4 * π)) ^ 2 ≤ up_radius * up_ripple ^ 2 := by
  refine le_of_eq_of_le ?_ h.square_le
  --> ⊢ … = up_radius + ∑ g ∈ range up_gaussians, up_exponent g / 2 * (∑ h ∈ range up_gaussians, up_exponent h / 2 * up_primitive 4 (up_exponent g + up_exponent h) up_radius - 2 * up_primitive 2 (up_exponent g) up_radius)
  conv_rhs => enter [1]; rw [← sub_zero up_radius, ← integral_one]
  --> ⊢ … = (∫ (x : ℝ) in 0..up_radius, 1) + …
  simp only [up_primitive_eq (k := 4) (.inr ⟨2, rfl⟩), up_primitive_eq (.inr dvd_rfl)]
  --> ⊢ … = (∫ (x : ℝ) in 0..up_radius, 1) + ∑ x ∈ range up_gaussians, up_exponent x / 2 * ((∑ x_1 ∈ range up_gaussians, up_exponent x_1 / 2 * ∫ (t : ℝ) in 0..up_radius, t ^ 4 * rexp (-(up_exponent x + up_exponent x_1) * t ^ 2)) - 2 * ∫ (t : ℝ) in 0..up_radius, t ^ 2 * rexp (-up_exponent x * t ^ 2))
  simp (disch := intros; exact Continuous.intervalIntegrable (by fun_prop) ..) only
    [← intervalIntegral.integral_const_mul, ← intervalIntegral.integral_finsetSum,
      ← intervalIntegral.integral_sub, ← intervalIntegral.integral_add]
  --> ⊢ … = ∫ (x : ℝ) in 0..up_radius, 1 + ∑ i ∈ range up_gaussians, up_exponent i / 2 * (∑ i_1 ∈ range up_gaussians, up_exponent i_1 / 2 * (x ^ 4 * rexp (-(up_exponent i + up_exponent i_1) * x ^ 2)) - 2 * (x ^ 2 * rexp (-up_exponent i * x ^ 2)))
  congr with r
  --> r : ℝ
  --> ⊢ (1 - r ^ 2 * fit r / (4 * π)) ^ 2 = 1 + ∑ i ∈ range up_gaussians, up_exponent i / 2 * (∑ i_1 ∈ range up_gaussians, up_exponent i_1 / 2 * (r ^ 4 * rexp (-(up_exponent i + up_exponent i_1) * r ^ 2)) - 2 * (r ^ 2 * rexp (-up_exponent i * r ^ 2)))
  have split (g k) : up_exponent k / 2 * (r ^ 4 * exp (-(up_exponent g + up_exponent k) * r ^ 2)) =
      r ^ 4 * gaussian g r / 2 * (up_exponent k * gaussian k r) := by
    simp only [gaussian, neg_add, add_mul, exp_add]
    --> ⊢ up_exponent k / 2 * (r ^ 4 * (rexp (-up_exponent g * r ^ 2) * rexp (-up_exponent k * r ^ 2))) = r ^ 4 * rexp (-up_exponent g * r ^ 2) / 2 * (up_exponent k * rexp (-up_exponent k * r ^ 2))
    ring
  simp only [split, ← mul_sum, fit, ← gaussian.eq_1]
  --> ⊢ (1 - r ^ 2 * (2 * π * ∑ g ∈ range up_gaussians, up_exponent g * gaussian g r) / (4 * π)) ^ 2 = 1 + ∑ x ∈ range up_gaussians, up_exponent x / 2 * (r ^ 4 * gaussian x r / 2 * ∑ g ∈ range up_gaussians, up_exponent g * gaussian g r - 2 * (r ^ 2 * gaussian x r))
  generalize total : ∑ g ∈ range up_gaussians, up_exponent g * gaussian g r = S
  --> S : ℝ;  total : ∑ g ∈ range up_gaussians, up_exponent g * gaussian g r = S
  --> ⊢ (1 - r ^ 2 * (2 * π * S) / (4 * π)) ^ 2 = 1 + ∑ x ∈ range up_gaussians, up_exponent x / 2 * (r ^ 4 * gaussian x r / 2 * S - 2 * (r ^ 2 * gaussian x r))
  rw [sum_congr rfl (g := fun g => up_exponent g * gaussian g r * (r ^ 4 * S / 4 - r ^ 2))
    fun _ _ => by ring, ← sum_mul, total]
  --> ⊢ (1 - r ^ 2 * (2 * π * S) / (4 * π)) ^ 2 = 1 + S * (r ^ 4 * S / 4 - r ^ 2)
  field

/-- The absolute error of the fit, integrated over the ball that holds all overlaps. -/
theorem integral_abs_le :
    ∫ q : Space in Metric.ball 0 up_radius, |coulombHat q - fit ‖q‖| ≤ up_error := by
  have pos := h.ripple_pos
  --> pos : 0 < up_ripple
  have radius : 0 ≤ up_radius := by unfold up_radius; /-> ⊢ 0 ≤ 2 * ↑up_size -/ positivity
  have int : IntervalIntegrable (fun r => (1 - r ^ 2 * fit r / (4 * π)) ^ 2) volume 0 up_radius :=
    Continuous.intervalIntegrable (by unfold fit gaussian; fun_prop) ..
  refine (integral_ball_comp_norm radius fun r => |4 * π / r ^ 2 - fit r|).trans_le ?_
  -- The relative error `x` satisfies `2 ε |x| ≤ x ^ 2 + ε ^ 2`, where `ε` is the ripple.
  --> ⊢ 4 * π * ∫ (r : ℝ) in 0..up_radius, r ^ 2 * |4 * π / r ^ 2 - fit r| ≤ up_error
  grw [le_norm_self (∫ _ in _.._, _),
    intervalIntegral.norm_integral_le_of_norm_le radius (.of_forall fun r hr => ?_)
      ((int.add (intervalIntegrable_const (c := up_ripple ^ 2))).const_mul (2 * π / up_ripple))]
  --> ⊢ 4 * π * ∫ (t : ℝ) in 0..up_radius, 2 * π / up_ripple * ((1 - t ^ 2 * fit t / (4 * π)) ^ 2 + up_ripple ^ 2) ≤ up_error
  · grw [intervalIntegral.integral_const_mul, intervalIntegral.integral_add int (by simp),
      h.integral_sq_le]
    --> ⊢ 4 * π * (2 * π / up_ripple * (up_radius * up_ripple ^ 2 + ∫ (x : ℝ) in 0..up_radius, up_ripple ^ 2)) ≤ up_error
    exact le_of_eq (by simp [up_error]; /-> ⊢ 4 * π * (2 * π / up_ripple * (up_radius * up_ripple ^ 2 + up_radius * up_ripple ^ 2)) = (4 * π) ^ 2 * up_radius * up_ripple -/ field)
  --> r : ℝ;  hr : r ∈ Set.Ioc 0 up_radius
  --> ⊢ ‖r ^ 2 * |4 * π / r ^ 2 - fit r|‖ ≤ 2 * π / up_ripple * ((1 - r ^ 2 * fit r / (4 * π)) ^ 2 + up_ripple ^ 2)
  · have := hr.1
    --> this : 0 < r
    grw [← sq_abs (1 - _), ← two_mul_le_add_sq, norm_of_nonneg (by positivity),
      show 4 * π / r ^ 2 - fit r = 4 * π / r ^ 2 * (1 - r ^ 2 * fit r / (4 * π)) by field, abs_mul,
      abs_of_pos (by positivity)]
    --> ⊢ r ^ 2 * (4 * π / r ^ 2 * |1 - r ^ 2 * fit r / (4 * π)|) ≤ 2 * π / up_ripple * (2 * |1 - r ^ 2 * fit r / (4 * π)| * up_ripple)
    exact le_of_eq (by field)

/-- **The price of the fit** is `up_error` times a bound `B` on the function `F`. Since the fit is
positive, we may then replace `F` by any greater function `F'`. -/
theorem integral_le {F F' : Space → ℝ} {B a : ℝ} (hF : IsConfined F) (bound : ∀ q, |F q| ≤ B)
    (vanish : ∀ q, up_radius ≤ ‖q‖ → F q = 0) (le : ∀ q, F q ≤ F' q)
    (sum : HasIntegral (fun q => fit ‖q‖ * F' q) a) :
    ∫ q, coulombHat q * F q ≤ a + up_error * B := by
  have int : IntegrableOn (fun q => |coulombHat q - fit ‖q‖|) (Metric.ball 0 up_radius) :=
    (((locallyIntegrable_coulombHat.sub (Continuous.locallyIntegrable (f := (fit ‖·‖))
      (by unfold fit gaussian; fun_prop))).integrableOn_isCompact
      (isCompact_closedBall ..)).mono_set Metric.ball_subset_closedBall).abs
  have := (abs_nonneg _).trans (bound 0)
  --> this : 0 ≤ B
  grw [← h.integral_abs_le, ← integral_indicator measurableSet_ball]
  --> ⊢ ∫ (q : Space), coulombHat q * F q ≤ a + (∫ (x : Space), (Metric.ball 0 up_radius).indicator (fun q => |coulombHat q - fit ‖q‖|) x) * B
  refine (HasIntegral.of_integrable (hF.integrable_smul locallyIntegrable_coulombHat)).le
    (sum.add (.mul_const (.of_integrable (int.integrable_indicator measurableSet_ball)) B))
    fun q => ?_
  --> q : Space
  --> ⊢ coulombHat q • F q ≤ fit ‖q‖ * F' q + (Metric.ball 0 up_radius).indicator (fun q => |coulombHat q - fit ‖q‖|) q * B
  have nonneg : 0 ≤ fit ‖q‖ := by unfold fit gaussian up_exponent; /-> ⊢ 0 ≤ 2 * π * ∑ g ∈ range up_gaussians, rexp (↑g / 2 - 18) / up_radius ^ 2 * rexp (-(rexp (↑g / 2 - 18) / up_radius ^ 2) * ‖q‖ ^ 2) -/ positivity
  grw [← le q, Set.indicator]
  --> ⊢ coulombHat q • F q ≤ fit ‖q‖ * F q + (if q ∈ Metric.ball 0 up_radius then |coulombHat q - fit ‖q‖| else 0) * B
  split_ifs with inside
  --> inside : q ∈ Metric.ball 0 up_radius
  --> ⊢ coulombHat q • F q ≤ fit ‖q‖ * F q + |coulombHat q - fit ‖q‖| * B
  · grw [← bound q, ← abs_mul, ← le_abs_self, ← add_mul, add_sub_cancel, smul_eq_mul]
  --> inside : q ∉ Metric.ball 0 up_radius  ⊢ coulombHat q • F q ≤ fit ‖q‖ * F q + 0 * B
  · simp [vanish q (by simpa using inside)]

end FitChecks

end Jellium.Cells

end

end Jellium.Upper.Cells.Gaussians

section Jellium.Upper.Cells.Mesh

/-!
# Step functions of the momentum

The certificate's orbitals are constant on unit cubes. These form a *mesh* of `up_size` steps along
each axis, with the origin in its middle. Bessel's inequality then needs only finitely many tests,
and the integrals become finite sums.

The hardest is the exchange integral. In real space, it is the potential times a square. That stays
true on the discrete grid of `Tents.lean`, so we may leave out the distant points.

## Main statements

* `hasIntegral_step` and `hasIntegral_sq_mul_step`: the integrals for the number and the kinetic
  energy.
* `FitChecks.le_exchangeIntegral`: a lower bound on the exchange integral.
-/

open MeasureTheory Finset Numerics
open scoped Shortcuts

noncomputable section

namespace Jellium.Cells

/-- The overlap of the real function `f` with a translate of `g`. -/
def realOverlap (f g : Space → ℝ) (q : Space) : ℝ := ∫ p, f p * g (p + q)

theorem overlap_ofReal (f g : Space → ℝ) (q) : overlap (f ·) (g ·) q = realOverlap f g q := by
  simp [overlap, realOverlap, ← integral_complex_ofReal]

variable (f g : ℕ → ℕ → ℕ → ℝ)

/-- The integer `x` is an index of an array of length `n`. -/
abbrev Within (n : ℕ) (x : ℤ) : Prop := 0 ≤ x ∧ x < n

/-- The step of the mesh that contains the momentum `t`. -/
def index (t : ℝ) : ℤ := ⌊t⌋ + up_half

/-- The array `f` on the mesh, surrounded by zeros. -/
def pad (x y z : ℤ) : ℝ :=
  if Within up_size x ∧ Within up_size y ∧ Within up_size z then f x.toNat y.toNat z.toNat else 0

/-- The function with the values `f` on the cubes of the mesh. -/
def step (k : Space) : ℝ := pad f (index (k 0)) (index (k 1)) (index (k 2))

/-- The sum of an array over the mesh. -/
def meshSum : ℝ := ∑ x ∈ range up_size, ∑ y ∈ range up_size, ∑ z ∈ range up_size, f x y z

/-- The corners of the mesh are at `√3 / 2` times its size. -/
theorem step_eq_zero (k : Space) (far : 0.9 * up_size < ‖k‖) : step f k = 0 := by
  have le {t} (h : Within up_size (index t)) : t ^ 2 ≤ (up_half : ℤ) ^ 2 := by
    unfold index up_size at h
    --> h : Within (2 * up_half) (⌊t⌋ + ↑up_half)
    exact sq_le_sq' (by rw [← Int.cast_neg, ← Int.le_floor]; omega) (Int.floor_lt.1 (by omega)).le
  refine ite_eq_right fun ⟨x, y, z⟩ => far.not_ge (le_of_sq_le_sq ?_ (by positivity))
  --> x✝ : Within up_size (index (k.ofLp 0)) ∧ Within up_size (index (k.ofLp 1)) ∧ Within up_size (index (k.ofLp 2))
  --> x : Within up_size (index (k.ofLp 0));  y : Within up_size (index (k.ofLp 1))
  --> z : Within up_size (index (k.ofLp 2))  ⊢ ‖k‖ ^ 2 ≤ (0.9 * ↑up_size) ^ 2
  grw [EuclideanSpace.real_norm_sq_eq, Fin.sum_univ_three, le x, le y, le z, up_size]
  --> ⊢ ↑↑up_half ^ 2 + ↑↑up_half ^ 2 + ↑↑up_half ^ 2 ≤ (0.9 * ↑(2 * up_half)) ^ 2
  push_cast
  --> ⊢ ↑up_half ^ 2 + ↑up_half ^ 2 + ↑up_half ^ 2 ≤ (0.9 * (2 * ↑up_half)) ^ 2
  linarith [sq_nonneg (up_half : ℝ)]

/-- A step function is measurable and bounded, and vanishes far away. -/
theorem isConfined_step : IsConfined (step f) := by
  obtain ⟨C, le⟩ := Finite.exists_le fun x : Fin up_size × Fin up_size × Fin up_size =>
    ‖f x.1 x.2.1 x.2.2‖
  --> C : ℝ;  le : ∀ (i : Fin up_size × Fin up_size × Fin up_size), ‖f ↑i.1 ↑i.2.1 ↑i.2.2‖ ≤ C
  refine ⟨(StronglyMeasurable.of_discrete
      (f := fun x : Fin 3 → ℤ => pad f (x 0) (x 1) (x 2))).comp_measurable
      (g := fun (k : Space) i => ⌊k i⌋ + up_half) (by fun_prop),
    ⟨max C 0, fun k => ?_⟩, _, step_eq_zero f⟩
  --> k : Space  ⊢ ‖step f k‖ ≤ max C 0
  unfold step pad
  --> ⊢ ‖if Within up_size (index (k.ofLp 0)) ∧ Within up_size (index (k.ofLp 1)) ∧ Within up_size (index (k.ofLp 2)) then f (index (k.ofLp 0)).toNat (index (k.ofLp 1)).toNat (index (k.ofLp 2)).toNat else 0‖ ≤ max C 0
  split
  --> h✝ : Within up_size (index (k.ofLp 0)) ∧ Within up_size (index (k.ofLp 1)) ∧ Within up_size (index (k.ofLp 2))
  --> ⊢ ‖f (index (k.ofLp 0)).toNat (index (k.ofLp 1)).toNat (index (k.ofLp 2)).toNat‖ ≤ max C 0
  exacts [le_max_of_le_left
    (le (⟨Int.toNat _, by omega⟩, ⟨Int.toNat _, by omega⟩, ⟨Int.toNat _, by omega⟩)), by simp]

/-- A step function is a sum of products of boxes. -/
theorem step_eq (k : Space) :
    step f k = contract (range up_size) f fun i x => box (x - up_half) (k i) := by
  have pick (t) (F : ℕ → ℝ) : ∑ x ∈ range up_size, box (x - up_half) t * F x =
      if Within up_size (index t) then F (index t).toNat else 0 := by
    split
    --> h✝ : Within up_size (index t)  ⊢ ∑ x ∈ range up_size, box (↑x - ↑up_half) t * F x = F (index t).toNat
    · rw [sum_eq_single (index t).toNat] <;> grind [box, index]
    --> h✝ : ¬Within up_size (index t)  ⊢ ∑ x ∈ range up_size, box (↑x - ↑up_half) t * F x = 0
    · exact sum_eq_zero (by grind [box, index])
  simp only [contract, pick, step, pad, ite_and]

/-! ### Moments -/

/-- The moment of a step function, with the power `n i` of the coordinate `i`. -/
theorem hasIntegral_pow_mul_step (n : Fin 3 → ℕ) :
    HasIntegral (fun k => (∏ i, k i ^ n i) * step f k)
      (contract (range up_size) f fun i x => ∫ t : ℝ in x - up_half..x - up_half + 1, t ^ n i) := by
  simpa only [step_eq, contract_scale, Int.cast_sub, Int.cast_natCast] using
    hasIntegral_contract (s := range up_size) (f := f)
      fun i x _ => hasIntegral_mul_box (· ^ n i) (x - up_half)

theorem hasIntegral_step : HasIntegral (step f) (meshSum f) := by
  simpa [contract, meshSum] using hasIntegral_pow_mul_step f 0

/-- The mean of `‖k‖ ^ 2` in a unit cube exceeds its value at the centre by `1 / 4`. -/
theorem hasIntegral_sq_mul_step :
    HasIntegral (fun k => ‖k‖ ^ 2 * step f k) (meshSum fun x y z =>
      f x y z * (up_centre x ^ 2 + up_centre y ^ 2 + up_centre z ^ 2 + 1 / 4)) := by
  refine (HasIntegral.total fun j => hasIntegral_pow_mul_step f (Pi.single j 2)).congr
    (by simp [EuclideanSpace.real_norm_sq_eq, sum_mul, Pi.single_apply]) ?_
  --> ⊢ … = ∑ i, contract (range up_size) f fun i_1 x => ∫ (t : ℝ) in ↑x - ↑up_half..↑x - ↑up_half + 1, t ^ Pi.single i 2 i_1
  simp only [Fin.sum_univ_three, meshSum, contract, mul_sum, ← sum_add_distrib]
  congr! 3
  --> x✝² : ℕ;  a✝² : x✝² ∈ range up_size;  x✝¹ : ℕ;  a✝¹ : x✝¹ ∈ range up_size;  x✝ : ℕ
  --> a✝ : x✝ ∈ range up_size  ⊢ (long)
  simp [up_centre]
  --> ⊢ f x✝² x✝¹ x✝ * ((↑x✝² - ↑up_half + 0.5) ^ 2 + (↑x✝¹ - ↑up_half + 0.5) ^ 2 + (↑x✝ - ↑up_half + 0.5) ^ 2 + 4⁻¹) = ((↑x✝² - ↑up_half + 1) ^ 3 - (↑x✝² - ↑up_half) ^ 3) / (2 + 1) * f x✝² x✝¹ x✝ + ((↑x✝¹ - ↑up_half + 1) ^ 3 - (↑x✝¹ - ↑up_half) ^ 3) / (2 + 1) * f x✝² x✝¹ x✝ + ((↑x✝ - ↑up_half + 1) ^ 3 - (↑x✝ - ↑up_half) ^ 3) / (2 + 1) * f x✝² x✝¹ x✝
  ring

/-! ### Overlaps -/

theorem hasIntegral_step_mul_step (q : Space) :
    HasIntegral (fun p => step f p * step g (p + q)) (contract (range up_size ×ˢ range up_size)
      (outer f g) fun i x => tent (q i - (x.2 - x.1 : ℤ))) := by
  simpa [step_eq] using hasIntegral_overlap (s := range up_size) (f := f) (g := g) _ _ q
    fun i x _ y _ => hasIntegral_box_mul_box (x - up_half) (y - up_half) (q i)

/-- The Cauchy-Schwarz inequality, if both squared norms are at most `B`. -/
theorem abs_realOverlap_le {f g} {B : ℝ} (hf : meshSum (f · · · ^ 2) ≤ B)
    (hg : meshSum (g · · · ^ 2) ≤ B) (q) : |realOverlap (step f) (step g) q| ≤ B := by
  have square (f) : HasIntegral (step f · ^ 2) (meshSum (f · · · ^ 2)) :=
    (hasIntegral_step _).congr (by simp [step, pad]) rfl
  grw [realOverlap, (HasIntegral.of_integrable (hasIntegral_step_mul_step f g q).1).abs_le
      (square f) ((square g).comp_add q),
    hf, hg, Real.mul_self_sqrt (hf.trans' ((square f).nonneg fun _ => sq_nonneg _))]

/-- The integral of a Gaussian against the overlap of the steps `x` and `y`. The odd lobes cancel,
and the index `j` runs through both the cosine and the sine of each point. -/
theorem hasIntegral_gaussian_mul_tent (g : ℕ) {x y : ℕ} (hx : x < up_size) (hy : y < up_size) :
    HasIntegral (fun t => gaussian g t * tent (t - (y - x : ℤ)))
      (∑ j ∈ range (2 * up_size), up_bell (j / 2) g * (up_plane j x * up_plane j y)) := by
  have int : HasIntegral (fun t => gaussian g t * tent (t - (y - x : ℤ))) _ :=
    .of_integrable <| (integrable_exp_neg_mul_sq (exponent_pos g hx)).mul_bdd (c := 1)
      (by unfold tent; fun_prop) (by simp [tent, abs_of_nonneg])
  --> int : HasIntegral (fun t => gaussian g t * tent (t - ↑(↑y - ↑x))) (∫ (x_1 : ℝ), gaussian g x_1 * tent (x_1 - ↑(↑y - ↑x)))
  have bell (j) : HasIntegral (fun t => gaussian g t * lobe 0 j t) (up_bell j g) :=
    .congr (.sum fun n hn => (hasIntegral_single g (mem_range.1 hn)).const_mul _)
      (by simp [lobe, mul_sum, mul_comm, mul_left_comm]) rfl
  have both := ((int.add (int.map (Measure.measurePreserving_neg _))).mul_const 2⁻¹).eq
  --> both : ∫ (x_1 : ℝ), (gaussian g x_1 * tent (x_1 - ↑(↑y - ↑x)) + gaussian g (-x_1) * tent (-x_1 - ↑(↑y - ↑x))) * 2⁻¹ = ((∫ (x_1 : ℝ), gaussian g x_1 * tent (x_1 - ↑(↑y - ↑x))) + ∫ (x_1 : ℝ), gaussian g x_1 * tent (x_1 - ↑(↑y - ↑x))) * 2⁻¹
  refine int.congr (fun _ => rfl) (.trans ?_ (both.trans (by ring)))
  --> ⊢ ∑ j ∈ range (2 * up_size), … = ∫ (x_1 : ℝ), (gaussian g x_1 * tent (x_1 - ↑(↑y - ↑x)) + gaussian g (-x_1) * tent (-x_1 - ↑(↑y - ↑x))) * 2⁻¹
  refine (HasIntegral.congr (.sum fun j _ => (bell _).mul_const _) (fun t => ?_) rfl).eq.symm
  --> t : ℝ
  --> ⊢ (gaussian g t * tent (t - ↑(↑y - ↑x)) + gaussian g (-t) * tent (-t - ↑(↑y - ↑x))) * 2⁻¹ = ∑ i ∈ range (2 * up_size), gaussian g t * lobe 0 (i / 2) t * (up_plane i x * up_plane i y)
  refine .trans ?_ (sum_div_mod 2 _ fun j p =>
    gaussian g t * lobe 0 j t * (up_wave p j (up_centre x) * up_wave p j (up_centre y))).symm
  --> ⊢ … = ∑ a ∈ range up_size, ∑ b ∈ range 2, gaussian g t * lobe 0 a t * (up_wave b a (up_centre x) * up_wave b a (up_centre y))
  rw [show tent (-t - (y - x : ℤ)) = tent (t - (x - y : ℤ)) by
      rw [tent, tent, ← abs_neg]; push_cast; /-> ⊢ max (1 - |(-(-t - (↑y - ↑x)))|) 0 = max (1 - |t - (↑x - ↑y)|) 0 -/ ring_nf,
    tent_eq_sum (up_centre x) (up_centre y) t (by simp [up_centre]) (by grind),
    tent_eq_sum (up_centre y) (up_centre x) t (by simp [up_centre]) (by grind)]
  simp only [mul_sum, sum_mul, ← sum_add_distrib, sum_range_succ, sum_range_zero, gaussian, neg_sq]
  exact sum_congr rfl fun _ _ => by ring

namespace FitChecks

variable (h : FitChecks)
include h

/-- The fit covers all displacements at which two step functions overlap. -/
theorem realOverlap_eq_zero {q : Space} (far : up_radius ≤ ‖q‖) :
    realOverlap (step f) (step g) q = 0 := by
  rw [← Complex.ofReal_eq_zero, ← overlap_ofReal]
  --> ⊢ overlap (fun x => ↑(step f x)) (fun x => ↑(step g x)) q = 0
  exact overlap_eq_zero (R := 0.9 * up_size) (by simpa using step_eq_zero f)
    (by simpa using step_eq_zero g) q
    (by unfold up_radius at far; /-> far : 2 * ↑up_size ≤ ‖q‖  ⊢ 2 * (0.9 * ↑up_size) < ‖q‖ -/ linarith [Nat.cast_pos (α := ℝ).2 h.size_pos])

/-- **The exchange integral of a step function** is nearly a sum of squares on the grid in real
space. We keep only the points within the `reach`. -/
theorem le_exchangeIntegral {reach : ℕ} (le : reach ≤ 2 * up_size) :
    ∑ i ∈ range reach, ∑ j ∈ range reach, ∑ k ∈ range reach, up_kernel (i / 2) (j / 2) (k / 2) *
          transform (range up_size) f (fun _ => up_plane) i j k ^ 2 -
        up_error * meshSum (f · · · ^ 2) ≤
      exchangeIntegral (step f ·) := by
  have whole := hasIntegral_fit_mul (F := realOverlap (step f) (step f))
    (fun j => up_bell (j / 2)) fun g =>
      (hasIntegral_gaussian_mul g (s := range up_size ×ˢ range up_size) (outer f f) fun x mem =>
        hasIntegral_gaussian_mul_tent g (x := x.1) (y := x.2) (by grind) (by grind)).congr
        (fun q => congrArg _ (hasIntegral_step_mul_step f f q).eq)
        (contract_outer (r := range (2 * up_size)) (fun _ => up_plane) (fun _ => up_plane) _
          (by simp)).symm
  --> whole : HasIntegral (fun q => fit ‖q‖ * realOverlap (step f) (step f) q) (∑ i ∈ range (2 * up_size), ∑ j ∈ range (2 * up_size), ∑ k ∈ range (2 * up_size), (2 * Real.pi * ∑ g ∈ range up_gaussians, up_exponent g * (up_bell (i / 2) g * up_bell (j / 2) g * up_bell (k / 2) g)) * ((transform (range up_size) f fun x => up_plane) * transform (range up_size) f fun x => up_plane) i j k)
  have confined := ((isConfined_step f).map Complex.ofReal).family ()
  --> confined : ConfinedFamily (fun x k => ↑(step f k)) ()
  have bound := h.integral_le ((confined.overlap confined).isConfined.map (-·.re))
    (by simpa [overlap_ofReal] using abs_realOverlap_le (f := f) le_rfl le_rfl)
    (fun _ far => by simp [overlap_ofReal, h.realOverlap_eq_zero f f far]) (fun _ => le_rfl)
    ((whole.const_mul (-1)).congr (by simp [overlap_ofReal]) rfl)
  simp only [mul_neg, integral_neg, neg_le, ← up_kernel.eq_1, ← sq, Pi.pow_apply, neg_add',
    neg_one_mul, neg_neg] at bound
  -- The points that we leave out would only add to the sum.
  --> bound : (∑ x ∈ range (2 * up_size), ∑ x_1 ∈ range (2 * up_size), ∑ x_2 ∈ range (2 * up_size), up_kernel (x / 2) (x_1 / 2) (x_2 / 2) * transform (range up_size) f (fun x => up_plane) x x_1 x_2 ^ 2 - up_error * meshSum fun x1 x2 x3 => f x1 x2 x3 ^ 2) ≤ ∫ (a : Space), Math.coulombHat a * (overlap (fun k => ↑(step f k)) (fun k => ↑(step f k)) a).re
  refine bound.trans' (sub_le_sub_right ?_ _)
  --> ⊢ … ≤ ∑ x ∈ range (2 * up_size), ∑ x_1 ∈ range (2 * up_size), ∑ x_2 ∈ range (2 * up_size), up_kernel (x / 2) (x_1 / 2) (x_2 / 2) * transform (range up_size) f (fun x => up_plane) x x_1 x_2 ^ 2
  simp only [← sum_product']
  --> ⊢ ∑ x ∈ range reach ×ˢ range reach ×ˢ range reach, up_kernel (x.1 / 2) (x.2.1 / 2) (x.2.2 / 2) * transform (range up_size) f (fun x => up_plane) x.1 x.2.1 x.2.2 ^ 2 ≤ ∑ x ∈ range (2 * up_size) ×ˢ range (2 * up_size) ×ˢ range (2 * up_size), up_kernel (x.1 / 2) (x.2.1 / 2) (x.2.2 / 2) * transform (range up_size) f (fun x => up_plane) x.1 x.2.1 x.2.2 ^ 2
  exact sum_le_sum_of_subset_of_nonneg (by gcongr) fun x mem _ =>
    mul_nonneg (by apply h.kernel_nonneg <;> grind) (sq_nonneg _)

end FitChecks

end Jellium.Cells

end

end Jellium.Upper.Cells.Mesh

section Jellium.Upper.Cells.Determinants

/-!
# The density matrices of the certificate's cell

The state of the cell is a sum of determinants. To find an element of its two-body density matrix,
`Amplitudes.py` removes a pair of electrons from the bra and another from the ket, and sums over the
modes of all the others. It chooses those modes one by one, and abandons a choice that no
determinant of the state can complete. We show that this search misses nothing (`up_overlap_eq`).

Mode `2 a + s` is the orbital `a` with the spin `s`. Both spins have the same real orbitals, so only
the sums over spins matter in the end.

## Main statements

* `StateChecks.cell`: the normalised state.
* `StateChecks.diagonal_eq` and `StateChecks.correlation_eq`: its density matrix is `up_matrix`, and
  its cumulant is `up_cumulant`.
-/

open MeasureTheory Finset Numerics Jellium.Fock
open scoped Shortcuts ComplexInnerProductSpace ComplexConjugate

noncomputable section

namespace Jellium.Cells

/-- The `count` modes in `T` complete a determinant of the state, if those already chosen have this
product of labels and this total weight. -/
abbrev Completes (count label weight : ℕ) (T : Finset ℕ) : Prop :=
  #T = count ∧ (label * ∏ i ∈ T, up_label i) % up_modulus = 1 ∧
  weight + ∑ i ∈ T, up_weight i ≤ up_budget

/-- The state of the cell, before it is normalised. -/
def rawState : FockSpace (Fin up_modes) := .toLp 2 fun S =>
  letI T := S.map Fin.valEmbedding
  (if Completes (up_others + 2) 1 0 T then up_amplitude (∑ i ∈ T, up_code i) else 0 : ℝ)

/-- The amplitude of the modes `T`, once first `p` and then `q` have been removed from
`rawState`. -/
def leftOver (p q : ℕ) (T : Finset ℕ) : ℝ :=
  if p ≠ q ∧ p ∉ T ∧ q ∉ T ∧
      Completes up_others (up_label p * up_label q) (up_weight p + up_weight q) T then
    (-1) ^ ((if q < p then 1 else 0) + ∑ i ∈ T, up_before i p q) *
      up_amplitude (up_code p + up_code q + ∑ i ∈ T, up_code i)
  else 0

/-- The assertion of `Amplitudes.py`. -/
structure StateChecks : Prop where
  /-- The state isn't zero. -/
  pos : 0 < up_norm
  /-- Its density matrix is the same for both spins, and doesn't mix them. -/
  spins : ∀ a < up_orbitals, ∀ b < up_orbitals, ∀ s < 2, ∀ t < 2,
    up_one (2 * a + s) (2 * b + t) = if s = t then up_one (2 * a) (2 * b) else 0

/-! ### The search through the determinants -/

variable {top count label weight i : ℕ} {T : Finset ℕ}

theorem completes_insert (h : i ∉ T) :
    Completes (count + 1) label weight (insert i T) ↔
      Completes count (label * up_label i) (weight + up_weight i) T := by
  simp [Completes, h, mul_assoc, add_assoc]

/-- The table `up_least` bounds the weight that a completion needs. -/
theorem Completes.least_le (h : Completes count label weight T) (sub : T ⊆ range top) :
    weight + up_least top count (label % up_modulus) ≤ up_budget := by
  induction top using Nat.strong_induction_on generalizing count label weight T with
  | _ top ih =>
    --> ih : ∀ m < top, ∀ {count label weight : ℕ} {T : Finset ℕ}, Completes count label weight T → T ⊆ range m → weight + up_least m count (label % up_modulus) ≤ up_budget
    rw [up_least]
    --> ⊢ (weight + if count = 0 ∧ label % up_modulus = 1 then 0 else if count = 0 ∨ top = 0 then up_budget + 1 else min (up_least (top - 1) count (label % up_modulus)) (up_weight (top - 1) + up_least (top - 1) (count - 1) (label % up_modulus * up_label (top - 1) % up_modulus))) ≤ up_budget
    obtain _ | count := count
    --> h : Completes 0 label weight T
    --> ⊢ (weight + if 0 = 0 ∧ label % up_modulus = 1 then 0 else if 0 = 0 ∨ top = 0 then up_budget + 1 else min (up_least (top - 1) 0 (label % up_modulus)) (up_weight (top - 1) + up_least (top - 1) (0 - 1) …)) ≤ up_budget
    · obtain rfl := card_eq_zero.1 h.1
      --> sub : ∅ ⊆ range top;  h : Completes 0 label weight ∅
      simp_all [Completes]
    --> h : Completes (count + 1) label weight T
    --> ⊢ (weight + if count + 1 = 0 ∧ label % up_modulus = 1 then 0 else if count + 1 = 0 ∨ top = 0 then up_budget + 1 else min (up_least (top - 1) (count + 1) (label % up_modulus)) (up_weight (top - 1) + up_least (top - 1) (count + 1 - 1) …)) ≤ up_budget
    obtain _ | top := top
    --> ih : ∀ m < 0, ∀ {count label weight : ℕ} {T : Finset ℕ}, Completes count label weight T → T ⊆ range m → weight + up_least m count (label % up_modulus) ≤ up_budget
    --> sub : T ⊆ range 0
    --> ⊢ (weight + if … then 0 else if count + 1 = 0 ∨ 0 = 0 then up_budget + 1 else min (up_least (0 - 1) (count + 1) (label % up_modulus)) (up_weight (0 - 1) + up_least (0 - 1) (count + 1 - 1) (label % up_modulus * up_label (0 - 1) % up_modulus))) ≤ up_budget
    · simp_all [Completes]
    --> ih : ∀ m < top + 1, …;  sub : T ⊆ range (top + 1)
    --> ⊢ (weight + if … then 0 else if count + 1 = 0 ∨ top + 1 = 0 then up_budget + 1 else min (up_least (top + 1 - 1) (count + 1) (label % up_modulus)) (up_weight (top + 1 - 1) + up_least (top + 1 - 1) (count + 1 - 1) (label % up_modulus * up_label (top + 1 - 1) % up_modulus))) ≤ up_budget
    by_cases mem : top ∈ T
    --> mem : top ∈ T
    · rw [← insert_erase mem, completes_insert (notMem_erase _ _)] at h
      --> h : Completes count (label * up_label top) (weight + up_weight top) (T.erase top)
      have := ih top top.lt_succ_self h (by grind)
      --> this : weight + up_weight top + up_least top count (label * up_label top % up_modulus) ≤ up_budget
      simp; /-> ⊢ weight + min (up_least top (count + 1) (label % up_modulus)) (up_weight top + up_least top count (label * up_label top % up_modulus)) ≤ up_budget -/ omega
    --> mem : top ∉ T
    · have := ih top top.lt_succ_self h (by grind)
      --> this : weight + up_least top (count + 1) (label % up_modulus) ≤ up_budget
      simp; omega

/-- **The search is exhaustive.** It sums over all the completions below `top` that avoid the four
removed modes. Each of their modes adds to the code of both determinants, and to the swaps. -/
theorem up_overlap_eq (p q r s top count label weight code swaps : ℕ) :
    up_overlap p q r s top count (label % up_modulus) weight code swaps =
      ∑ T ∈ (range top).powerset,
        if Completes count label weight T ∧ ∀ i ∈ T, ¬(i = p ∨ i = q ∨ i = r ∨ i = s) then
          (-1) ^ (swaps + ∑ i ∈ T, (up_before i p q + up_before i r s)) *
            up_amplitude (up_code p + up_code q + (code + ∑ i ∈ T, up_code i)) *
            up_amplitude (up_code r + up_code s + (code + ∑ i ∈ T, up_code i))
        else 0 := by
  induction top using Nat.strong_induction_on generalizing count label weight code swaps with
  | _ top ih =>
    rw [up_overlap]
    refine ite_eq_iff'.2 ⟨fun heavy => (sum_eq_zero fun T sub =>
      ite_eq_right fun h => (h.1.least_le (mem_powerset.1 sub)).not_gt heavy).symm, fun light => ?_⟩
    -- If no modes are missing, there is a single term.
    --> light : ¬up_budget < weight + up_least top count (label % up_modulus)  ⊢ (long)
    obtain _ | count := count
    --> light : ¬up_budget < weight + up_least top 0 (label % up_modulus)  ⊢ (long)
    · have done : Completes 0 label weight ∅ := by rw [up_least] at light; /-> light : ¬up_budget < weight + if 0 = 0 ∧ label % up_modulus = 1 then 0 else if 0 = 0 ∨ top = 0 then up_budget + 1 else min (up_least (top - 1) 0 (label % up_modulus)) (up_weight (top - 1) + up_least (top - 1) (0 - 1) (label % up_modulus * up_label (top - 1) % up_modulus)) -/ grind
      rw [sum_eq_single_of_mem ∅ (by simp) (by simp +contextual [Completes]),
        ite_eq_left (And.intro done (by simp))]
      simp [neg_one_pow_eq_ite, Nat.even_iff]
    --> light : ¬up_budget < weight + up_least top (count + 1) (label % up_modulus)  ⊢ (long)
    obtain _ | top := top
    --> light : ¬up_budget < weight + up_least 0 (count + 1) (label % up_modulus)  ⊢ (long)
    · simp [Completes]
    -- Otherwise the highest remaining mode is either empty or full.
    --> light : ¬up_budget < weight + up_least (top + 1) (count + 1) (label % up_modulus)  ⊢ (long)
    have new {T} (sub : T ∈ (range top).powerset) : top ∉ T := by grind
    simp +contextual only [range_add_one, sum_powerset_insert notMem_range_self, Nat.add_sub_cancel,
      Nat.add_one_ne_zero, ite_false, Nat.mod_mul_mod, ih top top.lt_succ_self, completes_insert,
      new, not_false_eq_true, sum_insert, forall_mem_insert]
    split_ifs with skip
    --> skip : up_budget < weight + up_weight top ∨ top = p ∨ top = q ∨ top = r ∨ top = s  ⊢ (long)
    · exact left_eq_add.2 (sum_eq_zero fun T _ => ite_eq_right (by grind))
    --> skip : ¬(up_budget < weight + up_weight top ∨ top = p ∨ top = q ∨ top = r ∨ top = s)  ⊢ (long)
    · simp only [(not_or.1 skip).2, not_false_eq_true, true_and, add_assoc]

/-- Two pairs have a common completion only if their labels agree. It must fit the heavier pair. -/
theorem completes_both {label' weight' : ℕ} :
    Completes count label weight T ∧ Completes count label' weight' T ↔
      label % up_modulus = label' % up_modulus ∧ Completes count label (max weight weight') T := by
  have same (h : label % up_modulus = label' % up_modulus) :=
    Nat.ModEq.mul_right (∏ i ∈ T, up_label i) h
  --> same : label % up_modulus = label' % up_modulus → label * ∏ i ∈ T, up_label i ≡ label' * ∏ i ∈ T, up_label i [MOD up_modulus]
  unfold Nat.ModEq at same
  --> same : … → (label * ∏ i ∈ T, up_label i) % up_modulus = (label' * ∏ i ∈ T, up_label i) % up_modulus
  refine ⟨fun ⟨h, h'⟩ => ⟨?_, by omega⟩, fun h => by have := same h.1; /-> h : label % up_modulus = label' % up_modulus ∧ Completes count label (max weight weight') T;  this : (label * ∏ i ∈ T, up_label i) % up_modulus = (label' * ∏ i ∈ T, up_label i) % up_modulus  ⊢ Completes count label weight T ∧ Completes count label' weight' T -/ omega⟩
  --> x✝ : Completes count label weight T ∧ Completes count label' weight' T
  --> h : Completes count label weight T;  h' : Completes count label' weight' T
  --> ⊢ label % up_modulus = label' % up_modulus
  have key := congr($(mul_left_comm label label' (∏ i ∈ T, up_label i)) % up_modulus)
  --> key : label * (label' * ∏ i ∈ T, up_label i) % up_modulus = label' * (label * ∏ i ∈ T, up_label i) % up_modulus
  rwa [← Nat.mul_mod_mod, h'.2.1, ← Nat.mul_mod_mod label', h.2.1, mul_one, mul_one] at key

theorem up_two_eq (p q r s : ℕ) :
    up_two p q r s = ∑ T ∈ (range up_modes).powerset, leftOver p q T * leftOver r s T := by
  simp only [up_two, up_overlap_eq, leftOver, ite_zero_mul_ite_zero,
    and_and_and_comm (b := _ ∉ _ ∧ _), and_and_and_comm (b := Completes ..), completes_both]
  split
  --> h✝ : p = q ∨ r = s ∨ up_label p * up_label q % up_modulus ≠ up_label r * up_label s % up_modulus
  --> ⊢ (long)
  · exact (sum_eq_zero fun T _ => ite_eq_right (by omega)).symm
  --> h✝ : ¬(p = q ∨ r = s ∨ up_label p * up_label q % up_modulus ≠ up_label r * up_label s % up_modulus)
  --> ⊢ (long)
  · exact sum_congr rfl fun T _ => if_congr (by grind) (by rw [sum_add_distrib, zero_add]; ring) rfl

theorem leftOver_swap (p q : ℕ) (T : Finset ℕ) : leftOver q p T = -leftOver p q T := by
  wlog lt : p < q
  --> this : ∀ (p q : ℕ) (T : Finset ℕ), p < q → leftOver q p T = -leftOver p q T;  lt : ¬p < q
  · obtain rfl | lt := (not_lt.1 lt).eq_or_lt
    --> lt : ¬q < q  ⊢ leftOver q q T = -leftOver q q T
    exacts [by simp [leftOver], by rw [this q p T lt, neg_neg]]
  --> lt : p < q
  simp only [leftOver, lt, lt.ne, lt.ne', lt.not_gt, up_before, add_comm, mul_comm (up_label q),
    and_left_comm (a := q ∉ T), ne_eq]
  simp [neg_ite, pow_succ, pow_add]

/-- The checker computes only a quarter of the density of pairs. The rest follows by exchanging the
two electrons, or the bra and the ket. -/
theorem up_cumulant_eq (a b c d : ℕ) :
    up_cumulant a b c d =
      (∑ s ∈ range 2, ∑ t ∈ range 2, up_two (2 * a + s) (2 * c + t) (2 * b + s) (2 * d + t)) /
          up_norm -
        4 * (up_matrix a b * up_matrix c d) + 2 * (up_matrix a d * up_matrix c b) := by
  have comm (p q r s) : up_two p q r s = up_two r s p q := by simp only [up_two_eq, mul_comm]
  have swap (p q r s) : up_two q p s r = up_two p q r s := by
    simp only [up_two_eq, leftOver_swap p q, leftOver_swap r s, neg_mul_neg]
  simp only [up_cumulant]
  --> ⊢ (if d = max (max a b) (max c d) then up_pair a b c d else if c = max (max a b) (max c d) then up_pair b a d c else if b = max (max a b) (max c d) then up_pair c d a b else up_pair d c b a) / up_norm - 4 * (up_matrix a b * up_matrix c d) + 2 * (up_matrix a d * up_matrix c b) = …
  congr 3
  --> ⊢ … = ∑ s ∈ range 2, …
  split_ifs <;> rw [up_pair, ite_eq_right (by omega)]
  --> h✝¹ : ¬d = max (max a b) (max c d);  h✝ : c = max (max a b) (max c d)
  --> ⊢ ∑ s ∈ range 2, ∑ t ∈ range 2, up_two (2 * b + s) (2 * d + t) (2 * a + s) (2 * c + t) = …
  · simp only [comm (2 * b + _)]
  --> h✝² : ¬d = max (max a b) (max c d);  h✝¹ : ¬c = max (max a b) (max c d)
  --> h✝ : b = max (max a b) (max c d)
  --> ⊢ ∑ s ∈ range 2, ∑ t ∈ range 2, up_two (2 * c + s) (2 * a + t) (2 * d + s) (2 * b + t) = …
  · exact sum_comm.trans (by simp only [swap (2 * a + _)])
  --> h✝² : ¬d = max (max a b) (max c d);  h✝¹ : ¬c = max (max a b) (max c d)
  --> h✝ : ¬b = max (max a b) (max c d)
  --> ⊢ ∑ s ∈ range 2, ∑ t ∈ range 2, up_two (2 * d + s) (2 * b + t) (2 * c + s) (2 * a + t) = …
  · exact sum_comm.trans (by simp only [swap (2 * b + _), comm (2 * b + _)])

/-! ### The state -/

/-- Each removed electron changes the sign once for every occupied mode below it. -/
theorem annihilator_annihilator (p q : Fin up_modes) (S : Finset (Fin up_modes)) :
    annihilator q (annihilator p rawState) S = leftOver p q (S.map Fin.valEmbedding) := by
  have mem (p : Fin up_modes) : (p : ℕ) ∈ S.map Fin.valEmbedding ↔ p ∈ S :=
    mem_map' Fin.valEmbedding
  simp only [annihilator_apply, leftOver, mem, Fin.val_ne_iff]
  by_cases! +distrib free : p = q ∨ p ∈ S ∨ q ∈ S
  --> free : p = q ∨ p ∈ S ∨ q ∈ S  ⊢ (long)
  · obtain h | h | h := free <;> simp [h]
  --> free : p ≠ q ∧ p ∉ S ∧ q ∉ S  ⊢ (long)
  have sign (p S) :
      stringSign (ι := Fin up_modes) p S = (-1) ^ ∑ i ∈ S, if i < p then 1 else 0 := by
    simp only [stringSign, ← prod_pow_eq_pow_sum, pow_ite, pow_one, pow_zero]
  simp only [rawState, map_insert, Fin.valEmbedding_apply, completes_insert, mem_insert, mem, free,
    Fin.val_inj, or_self, not_false_eq_true, ne_eq, true_and, ite_false, sum_insert, one_mul,
    zero_add, sign, up_before, sum_map, sum_add_distrib, Fin.val_fin_lt, add_assoc]
  split_ifs <;> push_cast <;> ring

theorem inner_two (p q r s : Fin up_modes) :
    ⟪annihilator q (annihilator p rawState), annihilator s (annihilator r rawState)⟫ =
      up_two p q r s := by
  rw [up_two_eq, ← Nat.Iio_eq_range, ← Fin.map_valEmbedding_univ, map_eq_image, powerset_image,
    sum_image (image_injective Fin.valEmbedding.injective).injOn]
  --> ⊢ … = ↑(∑ x ∈ univ.powerset, leftOver (↑p) (↑q) (image (⇑Fin.valEmbedding) x) * leftOver (↑r) (↑s) (image (⇑Fin.valEmbedding) x))
  simp [PiLp.inner_apply, annihilator_annihilator, map_eq_image, mul_comm]

theorem card_of_rawState {S} (h : rawState S ≠ 0) : #S = up_others + 2 :=
  (card_map _).symm.trans (ite_ne_right_iff.1 (Complex.ofReal_ne_zero.1 h)).1.1

/-- A trace over one electron counts the electrons. -/
theorem traces :
    (∀ p r : Fin up_modes,
      up_one p r = (up_others + 1) * ⟪annihilator p rawState, annihilator r rawState⟫) ∧
    up_norm = ‖rawState‖ ^ 2 := by
  have total := hasTotal_annihilator.2 fun S h => congrArg Nat.cast (card_of_rawState (S := S) h)
  --> total : HasTotal annihilator 1 (↑(up_others + 2)) rawState
  refine (and_iff_left_of_imp fun one => Complex.ofReal_injective ?_).2 fun p r => ?_
  --> one : ∀ (p r : Fin up_modes), ↑(up_one ↑p ↑r) = (↑up_others + 1) * ⟪(annihilator p) rawState, (annihilator r) rawState⟫
  --> ⊢ ↑up_norm = ↑(‖rawState‖ ^ 2)
  · have sum := total.sum_inner rawState
    --> sum : ∑ i, ↑(1 i) * ⟪(annihilator i) rawState, (annihilator i) rawState⟫ = ↑↑(up_others + 2) * ⟪rawState, rawState⟫
    push_cast [up_norm, sum_range, one, ← mul_sum, norm_sq_eq_inner, Pi.one_apply, one_mul] at sum ⊢
    --> sum : ∑ x, ⟪(annihilator x) rawState, (annihilator x) rawState⟫ = (↑up_others + 2) * ⟪rawState, rawState⟫
    --> ⊢ ((↑up_others + 1) * ∑ i, ⟪(annihilator i) rawState, (annihilator i) rawState⟫) / ((↑up_others + 1) * (↑up_others + 2)) = ⟪rawState, rawState⟫
    rw [sum, ← mul_assoc, mul_div_cancel_left₀ _ (mul_ne_zero (by norm_cast) (by norm_cast))]
  --> p r : Fin up_modes
  --> ⊢ ↑(up_one ↑p ↑r) = (↑up_others + 1) * ⟪(annihilator p) rawState, (annihilator r) rawState⟫
  · have sum := (isCAR_annihilator.hasTotal total r).sum_inner (annihilator p rawState)
    --> sum : ∑ i, ↑(1 i) * ⟪(annihilator i) ((annihilator p) rawState), (annihilator i) ((annihilator r) rawState)⟫ = ↑(↑(up_others + 2) - 1 r) * ⟪(annihilator p) rawState, (annihilator r) rawState⟫
    push_cast [up_one, sum_range, inner_two, Pi.one_apply, one_mul] at sum ⊢
    --> sum : ∑ x, ↑(up_two ↑p ↑x ↑r ↑x) = (↑up_others + 2 - 1) * ⟪(annihilator p) rawState, (annihilator r) rawState⟫
    --> ⊢ ∑ i, ↑(up_two ↑p ↑i ↑r ↑i) = (↑up_others + 1) * ⟪(annihilator p) rawState, (annihilator r) rawState⟫
    linear_combination sum

/-! ### The sums over spins -/

/-- The amplitudes of the modes, if both spins have the real orbitals `f`. -/
def bothSpins (f : ℕ → Space → ℝ) (k : Space) (σ : Bool) (i : Fin up_modes) : ℂ :=
  (if i % 2 = σ.toNat then f (i / 2) k else 0 : ℝ)

/-- The mode of the orbital `a` with the spin `σ`. -/
def mode (a : Fin up_orbitals) (σ : Bool) : Fin up_modes :=
  ⟨2 * a + σ.toNat, by have := σ.toNat_lt; unfold up_modes; /-> this : σ.toNat < 2  ⊢ 2 * ↑a + σ.toNat < 2 * up_orbitals -/ omega⟩

theorem sum_modes {M : Type} [AddCommMonoid M] (F : Fin up_modes → M) :
    ∑ i, F i = ∑ a, ∑ σ, F (mode a σ) := by
  rw [← Fintype.sum_prod_type']
  --> ⊢ ∑ i, F i = ∑ x, F (mode x.1 x.2)
  refine (((Fintype.bijective_iff_injective_and_card _).2 ⟨?_, ?_⟩).sum_comp F).symm
  --> ⊢ Function.Injective fun x => mode x.1 x.2
  · rintro ⟨a, _ | _⟩ ⟨b, _ | _⟩ <;> grind [mode]
  --> ⊢ Fintype.card (Fin up_orbitals × Bool) = Fintype.card (Fin up_modes)
  · simp [up_modes, mul_comm]

@[simp] theorem bothSpins_mode (f k σ a τ) :
    bothSpins f k σ (mode a τ) = if τ = σ then (f a k : ℂ) else 0 := by
  cases σ <;> cases τ <;> simp [bothSpins, mode, Nat.mul_add_div]

/-- For real orbitals that both spins share, it suffices to test Bessel's inequality on one spin and
on real coefficients. -/
theorem isBloch_bothSpins {G : Fin 3 → Space} {f : ℕ → Space → ℝ} (hf : ∀ a, IsConfined (f a))
    (h : ∀ k (z : ℕ → ℝ) s, ∑ m ∈ s, (∑ a ∈ range up_orbitals, f a (k + peak G m) * z a) ^ 2 ≤
      ∑ a ∈ range up_orbitals, z a ^ 2) :
    IsBloch G (bothSpins f) where
  confined := by
    --> ⊢ IsConfined (bothSpins f)
    convert (ConfinedFamily.pi fun i : Fin up_modes =>
      ((hf (i / 2)).map Complex.ofReal).family ()).isConfined.map
      (fun v (σ : Bool) (i : Fin _) => bothSpins 1 0 σ i * v i) (zero := by ext; /-> x✝¹ : Bool;  x✝ : Fin up_modes  ⊢ bothSpins 1 0 x✝¹ x✝ * 0 x✝ = 0 x✝¹ x✝ -/ simp)
    --> x✝² : Space;  x✝¹ : Bool;  x✝ : Fin up_modes
    --> ⊢ bothSpins f x✝² x✝¹ x✝ = bothSpins 1 0 x✝¹ x✝ * (fun i => ↑(f (↑i / 2) x✝²)) x✝
    simp [bothSpins, apply_ite Complex.ofReal]
  bessel k z s := by
    --> ⊢ ∑ m ∈ s, ∑ σ, ‖∑ i, bothSpins f (k + (peak G) m) σ i * z i‖ ^ 2 ≤ ∑ i, ‖z i‖ ^ 2
    rw [sum_modes, sum_comm, sum_comm (γ := Fin _)]
    --> ⊢ ∑ y, ∑ x ∈ s, ‖∑ i, bothSpins f (k + (peak G) x) y i * z i‖ ^ 2 ≤ ∑ y, ∑ x, ‖z (mode x y)‖ ^ 2
    refine sum_le_sum fun σ _ => ?_
    --> σ : Bool;  x✝ : σ ∈ univ
    --> ⊢ ∑ x ∈ s, ‖∑ i, bothSpins f (k + (peak G) x) σ i * z i‖ ^ 2 ≤ ∑ x, ‖z (mode x σ)‖ ^ 2
    have part (F : ℂ → ℝ) := h k (Fin.val.extend (F <| z <| mode · σ) 0) s
    --> part : ∀ (F : ℂ → ℝ), ∑ m ∈ s, (∑ a ∈ range up_orbitals, f a (k + (peak G) m) * Function.extend Fin.val (fun x => F (z (mode x σ))) 0 a) ^ 2 ≤ ∑ a ∈ range up_orbitals, Function.extend Fin.val (fun x => F (z (mode x σ))) 0 a ^ 2
    simpa [sum_modes, sum_range, Fin.val_injective.extend_apply, Complex.sq_norm,
        Complex.normSq_apply, ← sq, sum_add_distrib, -Fintype.univ_bool] using
      add_le_add (part (·.re)) (part (·.im))

namespace StateChecks

variable (h : StateChecks) (f : ℕ → Space → ℝ)

/-- The state of the certificate. -/
def cell : Cell (Fin up_modes) where
  state := (‖rawState‖ : ℂ)⁻¹ • rawState
  count := up_others + 2
  norm := norm_smul_inv_norm fun zero => h.pos.ne' (by simp [traces, zero])
  card _ ne := card_of_rawState (right_ne_zero_of_mul ne)

private theorem inner_cell (A B : FockSpace _ →L[ℂ] FockSpace (Fin up_modes)) :
    ⟪A h.cell.state, B h.cell.state⟫ = ⟪A rawState, B rawState⟫ / up_norm := by
  simp [cell, traces]
  --> ⊢ (↑‖rawState‖)⁻¹ * (⟪A rawState, B rawState⟫ * (↑‖rawState‖)⁻¹) = ⟪A rawState, B rawState⟫ / ↑‖rawState‖ ^ 2
  ring

theorem matrix_eq (a b σ τ) :
    h.cell.matrix (mode a σ) (mode b τ) = if σ = τ then (up_matrix a b : ℂ) else 0 := by
  rw [Cell.matrix, inner_cell, ← mul_div_cancel_left₀ ⟪_, _⟫ (Nat.cast_add_one_ne_zero up_others),
    ← traces.1, mode, mode, h.spins a a.2 b b.2 _ σ.toNat_lt _ τ.toNat_lt]
  --> ⊢ ↑(if σ.toNat = τ.toNat then up_one (2 * ↑a) (2 * ↑b) else 0) / (↑up_others + 1) / ↑up_norm = …
  cases σ <;> cases τ <;> simp [up_matrix]

/-- The density matrix of the cell, between two momenta. -/
theorem diagonal_eq (σ τ q p) :
    h.cell.diagonal (bothSpins f) σ τ q p = (if σ = τ then
      ∑ b ∈ range up_orbitals, (∑ a ∈ range up_orbitals, up_matrix a b * f a p) * f b (p + q)
      else 0 : ℝ) := by
  rw [Cell.diagonal, Cell.inner_remove, sum_comm]
  --> ⊢ ∑ y, ∑ x, h.cell.matrix x y * ((starRingEnd ℂ) (bothSpins f p σ x) * bothSpins f (p + q) τ y) = …
  cases σ <;> cases τ <;> simp [sum_modes, matrix_eq, sum_range, sum_mul, mul_assoc]

/-- What the cumulant of the cell adds to the structure factor. -/
theorem correlation_eq (q : Space) :
    h.cell.correlation (bothSpins f) q =
      ∑ a ∈ range up_orbitals, ∑ b ∈ range up_orbitals, ∑ c ∈ range up_orbitals,
        ∑ d ∈ range up_orbitals,
        up_cumulant a b c d * (realOverlap (f a) (f b) q * realOverlap (f d) (f c) q) := by
  have same (a b σ τ) : transition (bothSpins f) (mode a σ) (mode b τ) q =
      if σ = τ then (realOverlap (f a) (f b) q : ℂ) else 0 := by
    cases σ <;> cases τ <;> simp [transition, ← overlap_ofReal, overlap]
  have two (p q r s) := h.inner_cell (annihilator q * annihilator p) (annihilator s * annihilator r)
  --> two : ∀ (p q r s : Fin up_modes), ⟪(annihilator q * annihilator p) h.cell.state, (annihilator s * annihilator r) h.cell.state⟫ = ⟪(annihilator q * annihilator p) rawState, (annihilator s * annihilator r) rawState⟫ / ↑up_norm
  simp only [mul_apply_eq_comp, inner_two] at two
  --> two : ∀ (p q r s : Fin up_modes), ⟪(annihilator q) ((annihilator p) h.cell.state), (annihilator s) ((annihilator r) h.cell.state)⟫ = ↑(up_two ↑p ↑q ↑r ↑s) / ↑up_norm
  simp only [Cell.correlation, sum_modes, Fintype.sum_bool, ← sum_add_distrib, Complex.re_sum,
    sum_range]
  congr! 4
  --> x✝³ : Fin up_orbitals;  a✝³ : x✝³ ∈ univ;  x✝² : Fin up_orbitals;  a✝² : x✝² ∈ univ
  --> x✝¹ : Fin up_orbitals;  a✝¹ : x✝¹ ∈ univ;  x✝ : Fin up_orbitals;  a✝ : x✝ ∈ univ  ⊢ (long)
  simp [same, Cell.cumulant, matrix_eq, two, up_cumulant_eq, sum_range_succ]
  simp [mode]
  ring

end StateChecks

end Jellium.Cells

end

end Jellium.Upper.Cells.Determinants

section Jellium.Upper.Cells.Lattice

/-!
# The lattice of the certificate, and its mean field

The cells form a body-centred cubic crystal, so the reciprocal lattice is face-centred. Divide the
mesh into `up_blocks ^ 3` *blocks* of side `up_period`, and colour them like a chessboard. Then the
reciprocal lattice consists of the shifts from one block to another of the same colour.

These shifts take cubes to cubes. So Bessel's inequality needs one test for each colour and each
place in a block, and every diagonal of the density matrix is a step function.

## Main statements

* `LatticeChecks.isBloch`: the orbitals satisfy Bessel's inequality.
* `LatticeChecks.filling_eq` and `LatticeChecks.kinetic_eq`: the number and the kinetic energy.
* `LatticeChecks.meanField_le`: a bound on the direct and exchange energies.
-/

open MeasureTheory Finset Numerics Jellium.Math
open scoped Shortcuts

noncomputable section

namespace Jellium.Cells

/-- The orbital `a` of the certificate, as a function of the momentum. -/
def orbital (a : ℕ) : Space → ℝ := step (up_orbital · · · a)

/-- The momentum of so many blocks along each axis. -/
def shift (u v w : ℤ) : Space := !₂[(up_period * u : ℤ), (up_period * v : ℤ), (up_period * w : ℤ)]

/-- A basis of the reciprocal lattice. -/
def fcc : Fin 3 → Space := ![shift 1 0 1, shift 0 1 1, shift 0 0 2]

/-- The assertions about the blocks. -/
structure LatticeChecks : Prop where
  size_eq : up_size = up_period * up_blocks
  /-- The Gram matrix of the Bloch functions is at most `1`, throughout the Brillouin zone. -/
  gram_le : ∀ x < up_period, ∀ y < up_period, ∀ z < up_period, ∀ colour < 2,
    psd up_orbitals fun a b => (if a = b then 1 else 0 : ℕ) - up_gram x y z colour a b

theorem cellVolume_fcc : cellVolume fcc = up_zone := by
  simp [cellVolume, Matrix.det_fin_three, fcc, shift, up_zone]
  --> ⊢ ↑up_period * ↑up_period * (↑up_period * 2) = 2 * ↑up_period ^ 3
  ring

theorem peak_fcc (m) : peak fcc m = shift (m 0) (m 1) (m 0 + m 1 + 2 * m 2) := by
  ext i
  --> i : Fin 3  ⊢ ((peak fcc) m).ofLp i = (shift (m 0) (m 1) (m 0 + m 1 + 2 * m 2)).ofLp i
  fin_cases i <;> simp [peak, latticeVector, Fin.sum_univ_three, fcc, shift] <;> ring

theorem step_add_shift (f k u v w) :
    step f (k + shift u v w) = pad f (index (k 0) + up_period * u) (index (k 1) + up_period * v)
      (index (k 2) + up_period * w) := by
  simp [step, index, shift, -Int.cast_mul, add_right_comm]

/-- **A sum over the reciprocal lattice**, of a function that vanishes outside `n ^ 3` blocks. We
count those from a corner, so that the origin is the block `(a, b, c)`. -/
theorem hasSum_peaks (F : Space → ℝ) (a b c : ℤ) (n : ℕ)
    (zero : ∀ u v w,
      ¬(Within n u ∧ Within n v ∧ Within n w) → F (shift (u - a) (v - b) (w - c)) = 0) :
    HasSum (fun m => F (peak fcc m)) (∑ u ∈ range n, ∑ v ∈ range n, ∑ w ∈ range n,
      if (u + v + w) % 2 = ((a + b + c) % 2).toNat then F (shift (u - a) (v - b) (w - c))
      else 0) := by
  let name (x : ℕ × ℕ × ℕ) := ![x.1 - a, x.2.1 - b, (x.2.2 - c - (x.1 - a) - (x.2.1 - b)) / 2]
  simp only [← sum_product']
  --> ⊢ HasSum (fun m => F ((peak fcc) m)) (∑ x ∈ range n ×ˢ range n ×ˢ range n, if (x.1 + x.2.1 + x.2.2) % 2 = ((a + b + c) % 2).toNat then F (shift (↑x.1 - a) (↑x.2.1 - b) (↑x.2.2 - c)) else 0)
  rw [← sum_filter, sum_congr rfl (g := fun x => F (peak fcc (name x))) fun x mem => by
      --> x : ℕ × ℕ × ℕ
      --> mem : x ∈ {a_1 ∈ range n ×ˢ range n ×ˢ range n | (a_1.1 + a_1.2.1 + a_1.2.2) % 2 = ((a + b + c) % 2).toNat}
      --> ⊢ F (shift (↑x.1 - a) (↑x.2.1 - b) (↑x.2.2 - c)) = F ((peak fcc) (name x))
      rw [peak_fcc]; congr 2; simp [name]; /-> ⊢ ↑x.2.2 - c = ↑x.1 - a + (↑x.2.1 - b) + 2 * ((↑x.2.2 - c - (↑x.1 - a) - (↑x.2.1 - b)) / 2) -/ grind,
    ← sum_image (f := fun m => F (peak fcc m))
      fun x hx y hy eq => by simp [name] at eq hx hy; /-> x y : ℕ × ℕ × ℕ;  eq : x.1 = y.1 ∧ x.2.1 = y.2.1 ∧ (↑x.2.2 - c - (↑x.1 - a) - (↑x.2.1 - b)) / 2 = (↑y.2.2 - c - (↑y.1 - a) - (↑y.2.1 - b)) / 2;  hx : (x.1 < n ∧ x.2.1 < n ∧ x.2.2 < n) ∧ (x.1 + x.2.1 + x.2.2) % 2 = ((a + b + c) % 2).toNat;  hy : (y.1 < n ∧ y.2.1 < n ∧ y.2.2 < n) ∧ (y.1 + y.2.1 + y.2.2) % 2 = ((a + b + c) % 2).toNat  ⊢ x = y -/ grind]
  --> ⊢ HasSum (fun m => F ((peak fcc) m)) (∑ x ∈ image name ({a_1 ∈ range n ×ˢ range n ×ˢ range n | (a_1.1 + a_1.2.1 + a_1.2.2) % 2 = ((a + b + c) % 2).toNat}), F ((peak fcc) x))
  refine hasSum_sum_of_ne_finset_zero fun m out => ?_
  --> m : Fin 3 → ℤ
  --> out : m ∉ image name ({a_1 ∈ range n ×ˢ range n ×ˢ range n | (a_1.1 + a_1.2.1 + a_1.2.2) % 2 = ((a + b + c) % 2).toNat})
  --> ⊢ F ((peak fcc) m) = 0
  simpa [peak_fcc] using zero (m 0 + a) (m 1 + b) (m 0 + m 1 + 2 * m 2 + c) fun h =>
    out <| mem_image.2 ⟨((m 0 + a).toNat, (m 1 + b).toNat, (m 0 + m 1 + 2 * m 2 + c).toNat),
      by grind, by ext i; /-> h : Within n (m 0 + a) ∧ Within n (m 1 + b) ∧ Within n (m 0 + m 1 + 2 * m 2 + c);  i : Fin (Nat.succ 0).succ.succ  ⊢ name ((m 0 + a).toNat, (m 1 + b).toNat, (m 0 + m 1 + 2 * m 2 + c).toNat) i = m i -/ fin_cases i <;> simp [name] <;> omega⟩

namespace LatticeChecks

variable (h : LatticeChecks)
include h

/-- **Bessel's inequality** for the orbitals of the certificate. -/
theorem isBloch (pos : 0 < up_period) : IsBloch fcc (bothSpins orbital) := by
  refine isBloch_bothSpins (fun _ => isConfined_step _) fun k z s => ?_
  -- Along each axis, the momentum `k` has the place `x` in the block `o`.
  --> k : Space;  z : ℕ → ℝ;  s : Finset (Fin 3 → ℤ)
  --> ⊢ ∑ m ∈ s, (∑ a ∈ range up_orbitals, orbital a (k + (peak fcc) m) * z a) ^ 2 ≤ ∑ a ∈ range up_orbitals, z a ^ 2
  have place (i) :
      ∃ x < up_period, ∃ o : ℤ, ∀ u, index (k i) + up_period * (u - o) = x + up_period * u :=
    ⟨(index (k i)).natMod up_period, Int.natMod_lt pos.ne', index (k i) / up_period, fun u => by
      --> i : Fin 3;  u : ℤ
      --> ⊢ index (k.ofLp i) + ↑up_period * (u - index (k.ofLp i) / ↑up_period) = ↑((index (k.ofLp i)).natMod ↑up_period) + ↑up_period * u
      rw [Int.natMod, Int.toNat_of_nonneg (Int.emod_nonneg _ (by omega)), Int.emod_def]; /-> ⊢ … = index (k.ofLp i) - ↑up_period * (index (k.ofLp i) / ↑up_period) + ↑up_period * u -/ ring⟩
  choose x lt o eq using place
  --> x : Fin 3 → ℕ;  lt : ∀ (i : Fin 3), x i < up_period;  o : Fin 3 → ℤ
  --> eq : ∀ (i : Fin 3) (u : ℤ), index (k.ofLp i) + ↑up_period * (u - o i) = ↑(x i) + ↑up_period * u
  have inside (i) (u : ℤ) : Within up_size (x i + up_period * u) ↔ Within up_blocks u := by
    have := Int.ofNat_lt.2 (lt i)
    --> this : ↑(x i) < ↑up_period
    simp only [Within, h.size_eq, Nat.cast_mul]
    --> ⊢ 0 ≤ ↑(x i) + ↑up_period * u ∧ ↑(x i) + ↑up_period * u < ↑up_period * ↑up_blocks ↔ 0 ≤ u ∧ u < ↑up_blocks
    refine and_congr ⟨?_, ?_⟩ ⟨?_, ?_⟩ <;> intro <;> nlinarith
  have test := h.gram_le _ (lt 0) _ (lt 1) _ (lt 2) ((o 0 + o 1 + o 2) % 2).toNat (by omega) z
  grw [sum_le_hasSum s (fun _ _ => sq_nonneg _) (hasSum_peaks
    (fun q => (∑ a ∈ range up_orbitals, orbital a (k + q) * z a) ^ 2) (o 0) (o 1) (o 2) up_blocks
    fun u v w out => by simp only [orbital, step_add_shift, eq, pad, inside, out]; /-> u v w : ℤ;  out : ¬(Within up_blocks u ∧ Within up_blocks v ∧ Within up_blocks w)  ⊢ (∑ x_1 ∈ range up_orbitals, (if False then up_orbital (↑(x 0) + ↑up_period * u).toNat (↑(x 1) + ↑up_period * v).toNat (↑(x 2) + ↑up_period * w).toNat x_1 else 0) * z x_1) ^ 2 = 0 -/ simp)]
  -- The sum over the blocks of its colour is the quadratic form of `up_gram`.
  --> ⊢ (∑ u ∈ range up_blocks, ∑ v ∈ range up_blocks, ∑ w ∈ range up_blocks, if (u + v + w) % 2 = ((o 0 + o 1 + o 2) % 2).toNat then (∑ a ∈ range up_orbitals, orbital a (k + shift (↑u - o 0) (↑v - o 1) (↑w - o 2)) * z a) ^ 2 else 0) ≤ ∑ a ∈ range up_orbitals, z a ^ 2
  simp only [mul_sub, sub_mul, sum_sub_distrib, sub_nonneg] at test
  --> test : ∑ x_1 ∈ range up_orbitals, ∑ x_2 ∈ range up_orbitals, z x_1 * up_gram (x 0) (x 1) (x 2) ((o 0 + o 1 + o 2) % 2).toNat x_1 x_2 * z x_2 ≤ ∑ x ∈ range up_orbitals, ∑ x_1 ∈ range up_orbitals, z x * ↑(if x = x_1 then 1 else 0) * z x_1
  refine le_of_eq_of_le ?_ (test.trans (by simp +contextual [sq, -mem_range]))
  --> ⊢ … = ∑ x_1 ∈ range up_orbitals, ∑ x_2 ∈ range up_orbitals, z x_1 * up_gram (x 0) (x 1) (x 2) ((o 0 + o 1 + o 2) % 2).toNat x_1 x_2 * z x_2
  simp only [up_gram, mul_sum, sum_mul, sum_comm (s := range up_orbitals) (t := range up_blocks)]
  --> ⊢ … = ∑ x_1 ∈ range up_blocks, ∑ x_2 ∈ range up_blocks, ∑ y ∈ range up_blocks, ∑ x_3 ∈ range up_orbitals, ∑ x_4 ∈ range up_orbitals, (z x_3 * if (x_1 + x_2 + y) % 2 = ((o 0 + o 1 + o 2) % 2).toNat then up_orbital (x 0 + up_period * x_1) (x 1 + up_period * x_2) (x 2 + up_period * y) x_3 * up_orbital (x 0 + up_period * x_1) (x 1 + up_period * x_2) (x 2 + up_period * y) x_4 else 0) * z x_4
  congr! 3 with u hu v hv w hw
  --> u : ℕ;  hu : u ∈ range up_blocks;  v : ℕ;  hv : v ∈ range up_blocks;  w : ℕ;  hw : w ∈ range up_blocks
  --> ⊢ (if … then … else 0) = ∑ x_1 ∈ range up_orbitals, ∑ x_2 ∈ range up_orbitals, (z x_1 * if (u + v + w) % 2 = ((o 0 + o 1 + o 2) % 2).toNat then up_orbital (x 0 + up_period * u) (x 1 + up_period * v) (x 2 + up_period * w) x_1 * up_orbital (x 0 + up_period * u) (x 1 + up_period * v) (x 2 + up_period * w) x_2 else 0) * z x_2
  simp only [orbital, step_add_shift, eq, pad, inside, sq, sum_mul_sum,
    eq_true (show Within up_blocks u ∧ Within up_blocks v ∧ Within up_blocks w by grind), ite_true]
  --> ⊢ (if … then ∑ i ∈ range up_orbitals, ∑ j ∈ range up_orbitals, up_orbital (↑(x 0) + ↑up_period * ↑u).toNat (↑(x 1) + ↑up_period * ↑v).toNat (↑(x 2) + ↑up_period * ↑w).toNat i * z i * (up_orbital (↑(x 0) + ↑up_period * ↑u).toNat (↑(x 1) + ↑up_period * ↑v).toNat (↑(x 2) + ↑up_period * ↑w).toNat j * z j) else 0) = …
  split
  --> h✝ : (u + v + w) % 2 = ((o 0 + o 1 + o 2) % 2).toNat
  --> ⊢ … = ∑ x_1 ∈ range up_orbitals, ∑ x_2 ∈ range up_orbitals, z x_1 * (… * …) * z x_2
  · exact sum_congr rfl fun _ _ => sum_congr rfl fun _ _ => by norm_cast; ring
  --> h✝ : ¬(u + v + w) % 2 = ((o 0 + o 1 + o 2) % 2).toNat
  --> ⊢ 0 = ∑ x ∈ range up_orbitals, ∑ x_1 ∈ range up_orbitals, z x * 0 * z x_1
  · simp

/-! ### The density matrix -/

variable (state : StateChecks)

/-- Each diagonal of the density matrix is a step function. -/
theorem diagonal_eq (u v w : ℕ) (σ τ : Bool) :
    state.cell.diagonal (bothSpins orbital) σ τ
        (shift (u - up_blocks) (v - up_blocks) (w - up_blocks)) =
      fun p => ↑(if σ = τ then step (up_diagonal u v w) p else 0) := by
  have size := h.size_eq
  --> size : up_size = up_period * up_blocks
  ext p
  --> p : Space  ⊢ Cell.diagonal (bothSpins orbital) state.cell σ τ … p = …
  simp only [state.diagonal_eq, orbital, step_add_shift, mul_sub, ← Nat.cast_mul]
  --> ⊢ ↑(if σ = τ then ∑ b ∈ range up_orbitals, (∑ a ∈ range up_orbitals, up_matrix a b * step (fun x1 x2 x3 => up_orbital x1 x2 x3 a) p) * pad (fun x1 x2 x3 => up_orbital x1 x2 x3 b) (index (p.ofLp 0) + (↑(up_period * u) - ↑(up_period * up_blocks))) (index (p.ofLp 1) + (↑(up_period * v) - ↑(up_period * up_blocks))) (index (p.ofLp 2) + (↑(up_period * w) - ↑(up_period * up_blocks))) else 0) = …
  congr 2
  --> ⊢ … = step (up_diagonal u v w) p
  simp only [step, pad, up_diagonal, up_dressed]
  split_ifs
  --> h✝² : Within up_size (index (p.ofLp 0)) ∧ Within up_size (index (p.ofLp 1)) ∧ Within up_size (index (p.ofLp 2))
  --> h✝¹ : Within up_size (index (p.ofLp 0) + (↑(up_period * u) - ↑(up_period * up_blocks))) ∧ Within up_size (index (p.ofLp 1) + (↑(up_period * v) - ↑(up_period * up_blocks))) ∧ Within up_size (index (p.ofLp 2) + (↑(up_period * w) - ↑(up_period * up_blocks)))
  --> h✝ : up_size ≤ min ((index (p.ofLp 0)).toNat + up_period * u) (min ((index (p.ofLp 1)).toNat + up_period * v) ((index (p.ofLp 2)).toNat + up_period * w)) ∧ max ((index (p.ofLp 0)).toNat + up_period * u) (max ((index (p.ofLp 1)).toNat + up_period * v) ((index (p.ofLp 2)).toNat + up_period * w)) < 2 * up_size
  --> ⊢ (long)
  · congr! 3 <;> omega
  --> h✝² : Within up_size (index (p.ofLp 0)) ∧ Within up_size (index (p.ofLp 1)) ∧ Within up_size (index (p.ofLp 2))
  --> h✝¹ : Within up_size (index (p.ofLp 0) + (↑(up_period * u) - ↑(up_period * up_blocks))) ∧ Within up_size (index (p.ofLp 1) + (↑(up_period * v) - ↑(up_period * up_blocks))) ∧ Within up_size (index (p.ofLp 2) + (↑(up_period * w) - ↑(up_period * up_blocks)))
  --> h✝ : ¬(up_size ≤ min ((index (p.ofLp 0)).toNat + up_period * u) (min ((index (p.ofLp 1)).toNat + up_period * v) ((index (p.ofLp 2)).toNat + up_period * w)) ∧ max ((index (p.ofLp 0)).toNat + up_period * u) (max ((index (p.ofLp 1)).toNat + up_period * v) ((index (p.ofLp 2)).toNat + up_period * w)) < 2 * up_size)
  --> ⊢ ∑ x ∈ range up_orbitals, (∑ x_1 ∈ range up_orbitals, up_matrix x_1 x * up_orbital (index (p.ofLp 0)).toNat (index (p.ofLp 1)).toNat (index (p.ofLp 2)).toNat x_1) * up_orbital ….toNat ….toNat ….toNat x = 0
  all_goals first | omega | simp

/-- The momentum distribution of either spin. -/
theorem occupation_eq (p σ) :
    ‖state.cell.remove (bothSpins orbital p σ)‖ ^ 2 = step up_occupation p := by
  have zero : shift 0 0 0 = 0 := by simp [shift]
  have eq := congrFun (h.diagonal_eq state up_blocks up_blocks up_blocks σ σ) p
  --> eq : Cell.diagonal (bothSpins orbital) state.cell σ σ (shift (↑up_blocks - ↑up_blocks) (↑up_blocks - ↑up_blocks) (↑up_blocks - ↑up_blocks)) p = ↑(if σ = σ then step (up_diagonal up_blocks up_blocks up_blocks) p else 0)
  rw [sub_self, zero, Cell.diagonal, add_zero, ite_eq_left rfl] at eq
  --> eq : inner ℂ (state.cell.remove (bothSpins orbital p σ)) (state.cell.remove (bothSpins orbital p σ)) = ↑(step … p)
  exact (norm_sq_eq_re_inner (𝕜 := ℂ) _).trans (congrArg Complex.re eq)

theorem filling_eq (σ) : state.cell.filling (bothSpins orbital) σ = up_number / 2 := by
  simp [Cell.filling, h.occupation_eq, (hasIntegral_step _).eq, up_number, meshSum]

theorem kinetic_eq : (state.cell.motif (bothSpins orbital)).kinetic = up_kinetic := by
  simp [Cell.motif, h.occupation_eq, (hasIntegral_sq_mul_step _).eq, up_kinetic, meshSum]

/-- The direct and exchange energies of one shift. -/
theorem meanField_shift_le (fit : FitChecks) (u v w : ℕ) :
    (state.cell.motif (bothSpins orbital)).meanField
      (shift (u - up_blocks) (v - up_blocks) (w - up_blocks)) ≤ up_fock u v w := by
  refine sub_le_sub (congrArg₂ _ ?_ ?_).le ((mul_le_mul_of_nonneg_left
    (fit.le_exchangeIntegral (up_diagonal u v w) (by omega)) zero_le_two).trans_eq ?_)
  --> ⊢ coulombHat … = if ↑(up_period ^ 2) * ((↑u - ↑up_blocks) ^ 2 + (↑v - ↑up_blocks) ^ 2 + (↑w - ↑up_blocks) ^ 2) = 0 then 0 else 4 * Real.pi / (↑(up_period ^ 2) * ((↑u - ↑up_blocks) ^ 2 + (↑v - ↑up_blocks) ^ 2 + (↑w - ↑up_blocks) ^ 2))
  · rw [ite_eq_right_iff.2 fun zero => by rw [zero, div_zero]]
    --> ⊢ coulombHat (shift (↑u - ↑up_blocks) (↑v - ↑up_blocks) (↑w - ↑up_blocks)) = 4 * Real.pi / (↑(up_period ^ 2) * ((↑u - ↑up_blocks) ^ 2 + (↑v - ↑up_blocks) ^ 2 + (↑w - ↑up_blocks) ^ 2))
    simp [coulombHat, EuclideanSpace.real_norm_sq_eq, Fin.sum_univ_three, shift, mul_pow, mul_add]
  --> ⊢ ‖….charge …‖ ^ 2 = (2 * ∑ x ∈ range up_size, ∑ y ∈ range up_size, ∑ z ∈ range up_size, (fun x y z => up_diagonal u v w x y z) x y z) ^ 2
  · change _ = (2 * meshSum (up_diagonal u v w)) ^ 2
    --> ⊢ … = (2 * meshSum (up_diagonal u v w)) ^ 2
    simp [Cell.motif, h.diagonal_eq, integral_complex_ofReal, (hasIntegral_step _).eq, ← two_mul,
      mul_pow]
  --> ⊢ (2 * exchangeIntegral fun x => ↑(step (up_diagonal u v w) x)) = ….exchange …
  · simp [Cell.motif, h.diagonal_eq, exchangeIntegral, overlap, two_mul]

/-- **The direct and exchange energies** of the crystal. -/
theorem meanField_le (fit : FitChecks) :
    ∑' m, (state.cell.motif (bothSpins orbital)).meanField (peak fcc m) ≤ up_mean_field := by
  rw [(hasSum_peaks _ up_blocks up_blocks up_blocks (2 * up_blocks) fun u v w out => ?_).tsum_eq]
  --> ⊢ (∑ u ∈ range (2 * up_blocks), ∑ v ∈ range (2 * up_blocks), ∑ w ∈ range (2 * up_blocks), if (u + v + w) % 2 = ((↑up_blocks + ↑up_blocks + ↑up_blocks) % 2).toNat then … (shift (↑u - ↑up_blocks) (↑v - ↑up_blocks) (↑w - ↑up_blocks)) else 0) ≤ up_mean_field
  · unfold up_mean_field up_peak
    --> ⊢ … ≤ ∑ u ∈ range (2 * up_blocks), ∑ v ∈ range (2 * up_blocks), ∑ w ∈ range (2 * up_blocks), if (u + v + w + up_blocks) % 2 = 0 then up_fock u v w else 0
    gcongr with u _ v _ w
    --> u : ℕ;  a✝² : u ∈ range (2 * up_blocks);  v : ℕ;  a✝¹ : v ∈ range (2 * up_blocks);  w : ℕ
    --> a✝ : w ∈ range (2 * up_blocks)  ⊢ (if … then … else 0) ≤ …
    split_ifs <;> first | omega | exact h.meanField_shift_le state fit u v w | rfl
  -- A longer shift takes the whole mesh outside itself.
  --> u v w : ℤ;  out : ¬(Within (2 * up_blocks) u ∧ Within (2 * up_blocks) v ∧ Within (2 * up_blocks) w)
  --> ⊢ … (shift (u - ↑up_blocks) (v - ↑up_blocks) (w - ↑up_blocks)) = 0
  have short {x u : ℤ} (a : Within up_size x)
      (b : Within up_size (x + up_period * (u - up_blocks))) : Within (2 * up_blocks) u := by
    simp only [Within, h.size_eq, Nat.cast_mul, Nat.cast_ofNat] at a b ⊢
    --> a : 0 ≤ x ∧ x < ↑up_period * ↑up_blocks
    --> b : 0 ≤ x + ↑up_period * (u - ↑up_blocks) ∧ x + ↑up_period * (u - ↑up_blocks) < ↑up_period * ↑up_blocks
    --> ⊢ 0 ≤ u ∧ u < 2 * ↑up_blocks
    constructor <;> nlinarith
  have zero (a b p) :
      orbital a p * orbital b (p + shift (u - up_blocks) (v - up_blocks) (w - up_blocks)) = 0 := by
    rw [orbital, orbital, step_add_shift, step, pad, pad, ite_zero_mul_ite_zero]
    exact ite_eq_right fun ⟨a, b⟩ => out ⟨short a.1 b.1, short a.2.1 b.2.1, short a.2.2 b.2.2⟩
  simp only [Motif.meanField, Cell.motif, exchangeIntegral, overlap, state.diagonal_eq, sum_mul,
    mul_assoc, zero]
  --> ⊢ coulombHat … * ‖∑ x, ∫ (p : Space), ↑(if True then ∑ x ∈ range up_orbitals, ∑ x_1 ∈ range up_orbitals, up_matrix x_1 x * 0 else 0)‖ ^ 2 - ∑ x, ∑ x_1, ∫ (q : Space), coulombHat q * (∫ (p : Space), (starRingEnd ℂ) ↑(if x = x_1 then ∑ x ∈ range up_orbitals, ∑ x_2 ∈ range up_orbitals, up_matrix x_2 x * 0 else 0) * ↑(if x = x_1 then ∑ x ∈ range up_orbitals, ∑ x_2 ∈ range up_orbitals, up_matrix x_2 x * 0 else 0)).re = 0
  simp

end LatticeChecks

end Jellium.Cells

end

end Jellium.Upper.Cells.Lattice

section Jellium.Upper.Cells.Clouds

/-!
# The energy of the cumulant

The cumulant is a quadratic form in the products of two orbitals. Its energy would need a Coulomb
integral for every four orbitals, which is too many. So the certificate bounds it by a signed sum of
far fewer squares. Each is the square of a *cloud*: a combination of those products.

Every orbital is even or odd along each axis, so one octant determines it. In real space it is then
real, but for a power of `i`. The checker multiplies the real parts on the grid of `Tents.lean`, and
transforms each cloud back into a sum of tents. The powers of `i` leave only the sign `up_twist`.

## Main statements

* `CloudChecks.realOverlap_eq`: the overlap of two orbitals, from their values in real space.
* `hasIntegral_repulsion`: the Coulomb integral of a cloud.
* `CloudChecks.cumulant_le`: the bound on the energy of the cumulant.
-/

open MeasureTheory Finset Numerics
open scoped Shortcuts

noncomputable section

namespace Jellium.Cells

/-- The assertions about the orbitals' products. -/
structure CloudChecks : Prop where
  /-- A bound on the squared norms, for the price of the fit. -/
  norm_le : ∀ a < up_orbitals, meshSum (up_orbital · · · a ^ 2) ≤ up_zone
  odd_lt : ∀ a < up_orbitals, ∀ axis < 3, up_odd a axis < 2
  /-- All the products in a cloud have its parities. -/
  terms : ∀ m < up_clouds, ∀ t < up_terms m,
    up_left m t < up_orbitals ∧ up_right m t < up_orbitals ∧
    ∀ axis < 3, (up_odd (up_left m t) axis + up_odd (up_right m t) axis) % 2 = up_parity m axis
  /-- The signed squares exceed the cumulant, as forms on symmetric matrices. -/
  form : psd (up_orbitals * up_orbitals) fun i j =>
    up_form (i / up_orbitals) (i % up_orbitals) (j / up_orbitals) (j % up_orbitals)

/-- The box `x` together with its mirror image, as an even or odd function. -/
def twin (odd x : ℕ) (t : ℝ) : ℝ := box x t + (if odd = 0 then 1 else -1) * box (-1 - x) t

/-- The transform to the momentum `q` of the values `f` in real space, with these parities. -/
def spectrum (odd : ℕ → ℕ) (f : ℕ → ℕ → ℕ → ℝ) (q : Space) : ℝ :=
  contract (range up_size) f fun i j => lobe (odd i) j (q i)

/-- The product of the orbitals `a` and `b`, at the momentum `q`. -/
def pairCloud (q : Space) (a b : ℕ) : ℝ :=
  spectrum (fun i => (up_odd a i + up_odd b i) % 2)
    (fun i j k => up_value i j k a * up_value i j k b) q

/-- The cloud `m`, as a function of the momentum. -/
def cloud (m : ℕ) : Space → ℝ := spectrum (up_parity m) fun i j k =>
  ∑ t ∈ range (up_terms m),
    up_share m t * (up_value i j k (up_left m t) * up_value i j k (up_right m t))

/-! ### Orbitals with parities -/

/-- An orbital in terms of its values in one octant. -/
theorem orbital_eq (a : ℕ) (k : Space) :
    orbital a k = contract (range up_half) (up_octant a) fun i x => twin (up_odd a i) x (k i) := by
  rw [orbital, step_eq, contract_comp (s := range up_half) (r := range up_size) up_fold
    (fun i x => up_mirror (up_odd a i) x * box (x - up_half) (k i)) fun i F => ?_]
  --> ⊢ (contract (range up_size) (fun x1 x2 x3 => up_orbital x1 x2 x3 a) fun i x => box (↑x - ↑up_half) (k.ofLp i)) = contract (range up_size) (fun j k l => up_octant a (up_fold j) (up_fold k) (up_fold l)) fun i x => up_mirror (up_odd a ↑i) x * box (↑x - ↑up_half) (k.ofLp i)
  · simp only [contract_eq_sum, up_orbital]
    exact sum_congr rfl fun _ _ => by simp; /-> x✝¹ : ℕ × ℕ × ℕ;  x✝ : x✝¹ ∈ range up_size ×ˢ range up_size ×ˢ range up_size  ⊢ (long) -/ ring
  -- The lower half of the mesh runs through the octant backwards.
  --> i : Fin 3;  F : ℕ → ℝ
  --> ⊢ ∑ j ∈ range up_size, up_mirror (up_odd a ↑i) j * box (↑j - ↑up_half) (k.ofLp i) * F (up_fold j) = ∑ x ∈ range up_half, twin (up_odd a ↑i) x (k.ofLp i) * F x
  rw [up_size, two_mul, sum_range_add, ← sum_range_reflect, ← sum_add_distrib]
  --> ⊢ ∑ x ∈ range up_half, (up_mirror (up_odd a ↑i) (up_half - 1 - x) * box (↑(up_half - 1 - x) - ↑up_half) (k.ofLp i) * F (up_fold (up_half - 1 - x)) + up_mirror (up_odd a ↑i) (up_half + x) * box (↑(up_half + x) - ↑up_half) (k.ofLp i) * F (up_fold (up_half + x))) = …
  refine sum_congr rfl fun x mem => ?_
  --> x : ℕ;  mem : x ∈ range up_half
  --> ⊢ up_mirror (up_odd a ↑i) (up_half - 1 - x) * box (↑(up_half - 1 - x) - ↑up_half) (k.ofLp i) * F (up_fold (up_half - 1 - x)) + up_mirror (up_odd a ↑i) (up_half + x) * box (↑(up_half + x) - ↑up_half) (k.ofLp i) * F (up_fold (up_half + x)) = twin (up_odd a ↑i) x (k.ofLp i) * F x
  obtain ⟨low, fold, place⟩ : up_half - 1 - x < up_half ∧ up_half - 1 - (up_half - 1 - x) = x ∧
      (↑(up_half - 1 - x) - up_half : ℤ) = -1 - x := by grind
  simp [up_mirror, up_fold, twin, low, fold, place, add_mul, add_comm]

/-- The overlap of two twins. Of the four products of a cosine or a sine, only one survives. -/
theorem hasIntegral_twin_mul_twin {p r x y : ℕ} (hp : p < 2) (hr : r < 2) (hx : x ∈ range up_half)
    (hy : y ∈ range up_half) (q : ℝ) :
    HasIntegral (fun t => twin p x t * twin r y (t + q))
      (∑ j ∈ range up_size, (if r < p then -1 else 1) * lobe ((p + r) % 2) j q *
        (up_standing p j x * up_standing r j y)) := by
  have term (c d : ℤ) (h : |d - c| < up_size := by grind [up_size]) :=
    (hasIntegral_box_mul_box c d q).congr (fun _ => rfl)
      ((tent_eq_sum (c + 0.5) (d + 0.5) q (by simp) h).symm.trans (by simp))
  --> term : ∀ (c d : ℤ), autoParam (|d - c| < ↑up_size) hasIntegral_twin_mul_twin._auto_1_1 → HasIntegral (fun x => box c x * box d (x + q)) (∑ j ∈ range up_size, (lobe 0 j q * (up_wave 0 j (↑c + 0.5) * up_wave 0 j (↑d + 0.5) + up_wave 1 j (↑c + 0.5) * up_wave 1 j (↑d + 0.5)) + lobe 1 j q * (up_wave 0 j (↑c + 0.5) * up_wave 1 j (↑d + 0.5) - up_wave 1 j (↑c + 0.5) * up_wave 0 j (↑d + 0.5))))
  have mirror (x : ℕ) : ((-1 - x : ℤ) + 0.5 : ℝ) = -(x + 0.5) := by push_cast; /-> ⊢ -1 - ↑x + 0.5 = -(↑x + 0.5) -/ ring
  refine (((term x y).add ((term x (-1 - y)).const_mul (if r = 0 then 1 else -1))).add
    (((term (-1 - x) y).add
      ((term (-1 - x) (-1 - y)).const_mul (if r = 0 then 1 else -1))).const_mul
      (if p = 0 then 1 else -1))).congr (fun t => by unfold twin; ring) ?_
  simp only [mul_sum, ← sum_add_distrib, mirror, up_standing, up_wave, neg_mul]
  refine sum_congr rfl fun j _ => ?_
  --> j : ℕ;  x✝ : j ∈ range up_size  ⊢ (long)
  interval_cases p <;> interval_cases r <;> simp <;> ring

/-! ### The integral of a cloud -/

/-- Up to a sign, a spectrum is a sum of tents, whose heights are a discrete Fourier transform. -/
theorem spectrum_sq (odd f q) :
    letI F := transform (range up_size) f fun i => up_harmonic (odd i)
    spectrum odd f q ^ 2 = contract (range up_size ×ˢ range up_size) (outer F F)
      fun i x => tent (|q i| - x.1) * tent (|q i| - x.2) := by
  simp only [spectrum, lobe, contract_scale]
  --> ⊢ ((∏ i, (if q.ofLp i < 0 then -1 else 1) ^ odd ↑i) * contract (range up_size) f fun i x => ∑ x_1 ∈ range up_size, tent (|q.ofLp i| - ↑x_1) * up_harmonic (odd ↑i) x_1 x) ^ 2 = …
  rw [mul_pow, ← prod_pow, prod_eq_one fun i _ => by rw [pow_right_comm]; simp, one_mul, sq,
    contract_eq_transform (r := range up_size) (fun i => up_harmonic (odd i))
      (fun i n => tent (|q i| - n)) fun _ _ _ => rfl,
    contract_mul_contract]

/-- **The Coulomb integral of a cloud**, with the fit for the potential. -/
theorem hasIntegral_repulsion (m : ℕ) :
    HasIntegral (fun q => fit ‖q‖ * cloud m q ^ 2) (up_repulsion m) := by
  refine hasIntegral_fit_mul (fun b => up_double (b - up_near b)) fun g => ?_
  --> g : ℕ  ⊢ (long)
  simp only [cloud, spectrum_sq]
  refine (hasIntegral_gaussian_mul g (s := range up_size ×ˢ range up_size) _ fun x mem =>
    hasIntegral_double g (m := x.1) (n := x.2) (by grind) (by grind)).congr (fun _ => rfl) ?_
  -- The checker lists only the pairs of neighbouring tents.
  refine .symm <| (contract_comp (r := range (3 * up_size - 2)) (fun b => (up_near b, up_far b))
    (fun _ b => up_double (b - up_near b) g) fun _ F => ?_).trans rfl
  --> x✝ : Fin 3;  F : ℕ × ℕ → ℝ
  --> ⊢ ∑ j ∈ range (3 * up_size - 2), up_double (j - up_near j) g * F (up_near j, up_far j) = ∑ x ∈ range up_size ×ˢ range up_size, (if x.1 ≤ x.2 + 1 ∧ x.2 ≤ x.1 + 1 then up_double (x.1 + x.2) g else 0) * F x
  simp only [ite_zero_mul, ← sum_filter]
  --> ⊢ … = ∑ a ∈ range up_size ×ˢ range up_size with a.1 ≤ a.2 + 1 ∧ a.2 ≤ a.1 + 1, up_double (a.1 + a.2) g * F a
  refine sum_nbij' (fun b => (up_near b, up_far b)) (fun x => 2 * x.1 + x.2) ?_ ?_ ?_ ?_
    fun b _ => by congr 2; simp only [up_near, up_far]; /-> b : ℕ;  x✝ : b ∈ range (3 * up_size - 2)  ⊢ b - (b + 1) / 3 = (b + 1) / 3 + (b - 2 * ((b + 1) / 3)) -/ omega
  --> ⊢ ∀ a ∈ range (3 * up_size - 2), (up_near a, up_far a) ∈ {a ∈ range up_size ×ˢ range up_size | a.1 ≤ a.2 + 1 ∧ a.2 ≤ a.1 + 1}
  all_goals simp [up_near, up_far]; omega

namespace CloudChecks

variable (h : CloudChecks)
include h

/-- **The convolution theorem**, for two orbitals of the certificate. -/
theorem realOverlap_eq {a b : ℕ} (ha : a < up_orbitals) (hb : b < up_orbitals) (q) :
    realOverlap (orbital a) (orbital b) q = up_twist a b * pairCloud q a b := by
  simp only [realOverlap, orbital_eq]
  --> ⊢ (∫ (p : Space), (contract (range up_half) (up_octant a) fun i x => twin (up_odd a ↑i) x (p.ofLp i)) * contract (range up_half) (up_octant b) fun i x => twin (up_odd b ↑i) x ((p + q).ofLp i)) = up_twist a b * pairCloud q a b
  rw [(hasIntegral_overlap _ _ q fun i x hx y hy =>
      hasIntegral_twin_mul_twin (h.odd_lt a ha i i.2) (h.odd_lt b hb i i.2) hx hy (q i)).eq,
    up_twist, prod_range, pairCloud, spectrum, ← contract_scale]
  exact contract_outer (fun i => up_standing (up_odd a i)) (fun i => up_standing (up_odd b i)) _
    fun _ _ _ _ _ => rfl

/-- The matrix `up_cloud` collects the terms of a cloud. -/
theorem cloud_eq {m : ℕ} (hm : m < up_clouds) (q) :
    cloud m q =
      ∑ a ∈ range up_orbitals, ∑ b ∈ range up_orbitals, pairCloud q a b * up_cloud a b m := by
  simp only [cloud, spectrum, contract_sum, up_cloud, mul_sum, sum_comm (t := range (up_terms m))]
  --> ⊢ (∑ m_1 ∈ range (up_terms m), up_share m m_1 * contract (range up_size) (fun x y z => up_value x y z (up_left m m_1) * up_value x y z (up_right m m_1)) fun i j => lobe (up_parity m ↑i) j (q.ofLp i)) = ∑ y ∈ range (up_terms m), ∑ x ∈ range up_orbitals, ∑ x_1 ∈ range up_orbitals, pairCloud q x x_1 * if up_left m y = x ∧ up_right m y = x_1 then up_share m y else 0
  refine sum_congr rfl fun t mem => ?_
  --> t : ℕ;  mem : t ∈ range (up_terms m)
  --> ⊢ (up_share m t * contract (range up_size) (fun x y z => up_value x y z (up_left m t) * up_value x y z (up_right m t)) …) = ∑ x ∈ range up_orbitals, ∑ x_1 ∈ range up_orbitals, pairCloud q x x_1 * if up_left m t = x ∧ up_right m t = x_1 then up_share m t else 0
  obtain ⟨left, right, parity⟩ := h.terms m hm t (mem_range.1 mem)
  --> left : up_left m t < up_orbitals;  right : up_right m t < up_orbitals
  --> parity : ∀ axis < 3, (up_odd (up_left m t) axis + up_odd (up_right m t) axis) % 2 = up_parity m axis
  simp [ite_and, left, right, pairCloud, spectrum, parity, mul_comm]

/-- On a symmetric matrix `X`, the form that the checker tests is four times `up_excess`. -/
theorem excess_nonneg (X : ℕ → ℕ → ℝ) (symm : ∀ a b, X a b = X b a) :
    let L (F : ℕ → ℕ → ℝ) := ∑ a ∈ range up_orbitals, ∑ b ∈ range up_orbitals, X a b * F a b
    0 ≤ L fun a b => L (up_excess a b) := by
  intro L
  --> L : (ℕ → ℕ → ℝ) → ℝ  ⊢ 0 ≤ L fun a b => L (up_excess a b)
  have test : 0 ≤ L fun a b => L (up_form a b · ·) :=
    (h.form fun i => X (i / up_orbitals) (i % up_orbitals)).trans_eq <| by
      --> ⊢ ∑ i ∈ range (up_orbitals * up_orbitals), ∑ j ∈ range (up_orbitals * up_orbitals), X (i / up_orbitals) (i % up_orbitals) * (fun i j => up_form (i / up_orbitals) (i % up_orbitals) (j / up_orbitals) (j % up_orbitals)) i j * X (j / up_orbitals) (j % up_orbitals) = L fun a b => L fun x1 x2 => up_form a b x1 x2
      conv_rhs => simp only [L, ← sum_div_mod]
      --> ⊢ … = ∑ x ∈ range (up_orbitals * up_orbitals), X (x / up_orbitals) (x % up_orbitals) * ∑ x_1 ∈ range (up_orbitals * up_orbitals), X (x_1 / up_orbitals) (x_1 % up_orbitals) * up_form (x / up_orbitals) (x % up_orbitals) (x_1 / up_orbitals) (x_1 % up_orbitals)
      simp only [mul_sum, mul_assoc, mul_comm (up_form ..)]
  have swap (F) : L (fun a b => F b a) = L F := sum_comm.trans (by simp only [L, symm])
  have linear (F G : ℕ → ℕ → ℝ) :
      L (fun a b => F a b + G a b) = L F + L G ∧ L (fun a b => F a b - G a b) = L F - L G := by
    simp [L, mul_add, mul_sub, sum_add_distrib]
  simp only [up_form, linear, swap (up_excess _ _),
    fun a b => swap fun c d => (if a = c ∧ b = d then 1 else 0 : ℕ)] at test
  --> test : 0 ≤ (((((L fun a b => L (up_excess a b)) + L fun a b => L (up_excess b a)) + L fun a b => L (up_excess a b)) + L fun a b => L (up_excess b a)) + L fun a b => L fun a_1 b_1 => ↑(if a = a_1 ∧ b = b_1 then 1 else 0)) - L fun a b => L fun a_1 b_1 => ↑(if a = a_1 ∧ b = b_1 then 1 else 0)
  linarith [swap fun a b => L (up_excess a b)]

variable (state : StateChecks)

/-- At every momentum, the cumulant is at most the signed sum of the squared clouds. -/
theorem correlation_le (q : Space) :
    state.cell.correlation (bothSpins orbital) q ≤
      ∑ m ∈ range up_clouds, up_sign m * cloud m q ^ 2 := by
  have test := h.excess_nonneg (pairCloud q) (by simp [pairCloud, add_comm, mul_comm])
  --> test : have L := fun F => ∑ a ∈ range up_orbitals, ∑ b ∈ range up_orbitals, pairCloud q a b * F a b; 0 ≤ L fun a b => L (up_excess a b)
  simp only [up_excess, mul_sub, sum_sub_distrib, sub_nonneg, mul_sum,
    sum_comm (t := range up_clouds)] at test
  rw [state.correlation_eq]
  --> ⊢ ∑ a ∈ range up_orbitals, ∑ b ∈ range up_orbitals, ∑ c ∈ range up_orbitals, ∑ d ∈ range up_orbitals, up_cumulant a b c d * (realOverlap (orbital a) (orbital b) q * realOverlap (orbital d) (orbital c) q) ≤ …
  convert test using 2 with a ha m hm
  --> a : ℕ;  ha : a ∈ range up_orbitals
  --> ⊢ … = ∑ x ∈ range up_orbitals, ∑ x_1 ∈ range up_orbitals, ∑ i ∈ range up_orbitals, pairCloud q a x * (pairCloud q x_1 i * (up_twist a x * up_twist x_1 i * up_cumulant a x i x_1))
  · refine sum_congr rfl fun b hb => sum_comm.trans ?_
    --> b : ℕ;  hb : b ∈ range up_orbitals
    --> ⊢ ∑ y ∈ range up_orbitals, ∑ x ∈ range up_orbitals, up_cumulant a b x y * (… * realOverlap (orbital y) (orbital x) q) = ∑ x ∈ range up_orbitals, ∑ i ∈ range up_orbitals, pairCloud q a b * (pairCloud q x i * (up_twist a b * up_twist x i * up_cumulant a b i x))
    congr! 2 with c hc d hd
    --> c : ℕ;  hc : c ∈ range up_orbitals;  d : ℕ;  hd : d ∈ range up_orbitals
    --> ⊢ up_cumulant a b d c * (… * realOverlap (orbital c) (orbital d) q) = pairCloud q a b * (pairCloud q c d * (up_twist a b * up_twist c d * up_cumulant a b d c))
    rw [mem_range] at ha hb hc hd
    --> ha : a < up_orbitals;  hb : b < up_orbitals;  hc : c < up_orbitals;  hd : d < up_orbitals
    rw [h.realOverlap_eq ha hb, h.realOverlap_eq hc hd]
    --> ⊢ up_cumulant a b d c * (up_twist a b * pairCloud q a b * (up_twist c d * pairCloud q c d)) = …
    ring
  --> m : ℕ;  hm : m ∈ range up_clouds
  --> ⊢ up_sign m * cloud m q ^ 2 = ∑ x ∈ range up_orbitals, ∑ x_1 ∈ range up_orbitals, ∑ x_2 ∈ range up_orbitals, ∑ i ∈ range up_orbitals, pairCloud q x x_1 * (pairCloud q x_2 i * (up_sign m * (up_cloud x x_1 m * up_cloud x_2 i m)))
  · simp only [h.cloud_eq (mem_range.1 hm), sq, sum_mul]
    --> ⊢ up_sign m * ∑ x ∈ range up_orbitals, ∑ i ∈ range up_orbitals, pairCloud q x i * up_cloud x i m * ∑ a ∈ range up_orbitals, ∑ b ∈ range up_orbitals, pairCloud q a b * up_cloud a b m = …
    simp only [mul_sum]
    --> ⊢ ∑ x ∈ range up_orbitals, ∑ x_1 ∈ range up_orbitals, ∑ x_2 ∈ range up_orbitals, ∑ i ∈ range up_orbitals, up_sign m * (pairCloud q x x_1 * up_cloud x x_1 m * (pairCloud q x_2 i * up_cloud x_2 i m)) = …
    congr! 4
    --> a✝³ : x✝³ ∈ range up_orbitals;  a✝² : x✝² ∈ range up_orbitals;  a✝¹ : x✝¹ ∈ range up_orbitals
    --> a✝ : x✝ ∈ range up_orbitals
    --> ⊢ up_sign m * (pairCloud q x✝³ x✝² * up_cloud x✝³ x✝² m * (pairCloud q x✝¹ x✝ * up_cloud x✝¹ x✝ m)) = pairCloud q x✝³ x✝² * (pairCloud q x✝¹ x✝ * (up_sign m * (up_cloud x✝³ x✝² m * up_cloud x✝¹ x✝ m)))
    ring

/-- **The energy of the cumulant.** -/
theorem cumulant_le (fit : FitChecks) (confined : IsConfined (bothSpins orbital)) :
    (state.cell.motif (bothSpins orbital)).cumulant / up_zone ≤ up_correlation := by
  have zone : 0 ≤ up_zone := by unfold up_zone; /-> ⊢ 0 ≤ 2 * ↑up_period ^ 3 -/ positivity
  refine div_le_div_of_nonneg_right
    (fit.integral_le ((confined.family ()).correlation state.cell).isConfined (fun q => ?_)
      (fun q far => by simp [state.correlation_eq, orbital, fit.realOverlap_eq_zero _ _ far])
      (h.correlation_le state) (.congr (.sum fun m _ => (hasIntegral_repulsion m).const_mul _)
        (by simp [mul_sum, mul_left_comm]) rfl)) zone
  -- The price of the fit needs only a crude bound on the cumulant.
  --> q : Space
  --> ⊢ |Cell.correlation (bothSpins orbital) state.cell q| ≤ ∑ a ∈ range up_orbitals, ∑ b ∈ range up_orbitals, ∑ c ∈ range up_orbitals, ∑ d ∈ range up_orbitals, |up_cumulant a b c d| * up_zone ^ 2
  rw [state.correlation_eq]
  --> ⊢ |∑ a ∈ range up_orbitals, ∑ b ∈ range up_orbitals, ∑ c ∈ range up_orbitals, ∑ d ∈ range up_orbitals, up_cumulant a b c d * (realOverlap (orbital a) (orbital b) q * realOverlap (orbital d) (orbital c) q)| ≤ …
  iterate 4 refine (abs_sum_le_sum_abs ..).trans (sum_le_sum fun _ _ => ?_)
  --> x✝⁷ : ℕ;  x✝⁶ : x✝⁷ ∈ range up_orbitals;  x✝⁵ : ℕ;  x✝⁴ : x✝⁵ ∈ range up_orbitals;  x✝³ : ℕ
  --> x✝² : x✝³ ∈ range up_orbitals;  x✝¹ : ℕ;  x✝ : x✝¹ ∈ range up_orbitals
  --> ⊢ |up_cumulant x✝⁷ x✝⁵ x✝³ x✝¹ * (realOverlap (orbital x✝⁷) (orbital x✝⁵) q * realOverlap (orbital x✝¹) (orbital x✝³) q)| ≤ |up_cumulant x✝⁷ x✝⁵ x✝³ x✝¹| * up_zone ^ 2
  rw [abs_mul, abs_mul, sq]
  --> ⊢ |up_cumulant x✝⁷ x✝⁵ x✝³ x✝¹| * (|…| * |…|) ≤ |up_cumulant x✝⁷ x✝⁵ x✝³ x✝¹| * (up_zone * up_zone)
  gcongr _ * (?_ * ?_) <;> apply abs_realOverlap_le <;> exact h.norm_le _ (mem_range.1 ‹_›)

end CloudChecks

end Jellium.Cells

end

end Jellium.Upper.Cells.Clouds

section Jellium.Upper.Cells.Main

/-!
# The upper bound from a crystal of cells

The general theorem `IsBloch.le_crystalEnergy` covers any lattice, any orbitals that satisfy
Bessel's inequality, and any state of a cell. Here we apply it to those of the certificate, and
compare each term of the energy with the numerics.

The main statement is `Checks.not_isLowerBound`.
-/

open Numerics Real
open scoped Shortcuts

namespace Jellium.Cells

/-- All the assertions of the numerics. -/
structure Checks : Prop where
  state : StateChecks
  fit : FitChecks
  lattice : LatticeChecks
  clouds : CloudChecks
  volume_pos : 0 < cell_volume
  number_pos : 0 < up_number
  /-- The kinetic energy, the mean field and the correlation add up to less than the bound. -/
  energy_lt : up_step ^ 2 / up_number * up_kinetic + up_coupling * up_mean_field +
    up_coupling * up_correlation < upper_bound

theorem hasFraction_half : HasFraction (· ^ 3 / 2) 2⁻¹ := fun n => by
  --> ⊢ |↑((fun x => x ^ 3 / 2) n) - 2⁻¹ * ↑n ^ 3| < 1
  have near : 2 * (n ^ 3 / 2) ≤ n ^ 3 ∧ n ^ 3 ≤ 2 * (n ^ 3 / 2) + 1 := by omega
  simp only [← Nat.cast_le (α := ℝ), push_cast] at near
  --> near : 2 * ↑(n ^ 3 / 2) ≤ ↑n ^ 3 ∧ ↑n ^ 3 ≤ 2 * ↑(n ^ 3 / 2) + 1
  exact abs_lt.2 ⟨by linarith, by linarith⟩

/-- **The upper bound** for the unpolarised gas, at any density and for any shape of the sample. -/
theorem Checks.not_isLowerBound (h : Checks) {e : Fin 3 → Space} (he : cellVolume e = cell_volume) :
    ¬IsLowerBound e (· ^ 3 / 2) upper_bound := fun low => by
  --> ⊢ False
  obtain ⟨state, fit, lattice, clouds, volume, number, energy⟩ := h
  --> state : StateChecks;  fit : FitChecks;  lattice : LatticeChecks;  clouds : CloudChecks
  --> volume : 0 < cell_volume;  number : 0 < up_number
  --> energy : up_step ^ 2 / up_number * up_kinetic + up_coupling * up_mean_field + up_coupling * up_correlation < upper_bound
  have period := Nat.pos_of_mul_pos_right (lattice.size_eq ▸ fit.size_pos)
  --> period : 0 < up_period
  have bloch := lattice.isBloch period
  --> bloch : IsBloch fcc (bothSpins orbital)
  have total : ∑ σ, state.cell.filling (bothSpins orbital) σ = up_number := by
    simp only [Fintype.sum_bool, lattice.filling_eq, add_halves]
  -- The density fixes the step of the mesh.
  have unit : state.cell.unit e (bothSpins orbital) = up_step := by
    rw [Cell.unit, total, fermiVolume, he, div_div, rpow_def_of_pos (by positivity),
      log_div (by positivity) (by positivity), log_pow, up_step, ← exp_log two_pi_pos, ← exp_add,
      log_exp]
    --> ⊢ rexp ((↑3 * log (2 * π) - log (cell_volume * up_number)) * 3⁻¹) = rexp (log (2 * π) + -log (cell_volume * up_number) / 3)
    exact congrArg exp (by ring)
  have step : 0 < up_step := by unfold up_step; /-> ⊢ 0 < 2 * π * rexp (-log (cell_volume * up_number) / 3) -/ positivity
  apply energy.not_ge
  --> ⊢ upper_bound ≤ up_step ^ 2 / up_number * up_kinetic + up_coupling * up_mean_field + up_coupling * up_correlation
  grw [bloch.le_crystalEnergy state.cell (he ▸ volume)
      (by rw [cellVolume_fcc, up_zone]; positivity) low
      (by rw [total, lattice.filling_eq, div_div_cancel_left' number.ne']; /-> ⊢ HasFraction (fun x => x ^ 3 / 2) 2⁻¹ -/ exact hasFraction_half)
      (total ▸ number),
    Cell.crystalEnergy, unit, total, lattice.kinetic_eq, Motif.interaction, cellVolume_fcc,
    clouds.cumulant_le state fit bloch.confined, lattice.meanField_le state fit, up_coupling]
  --> ⊢ (up_step ^ 2 * up_kinetic + up_step * ((up_correlation + up_mean_field) / (2 * (2 * π) ^ 3))) / up_number ≤ … + up_step / (2 * (2 * π) ^ 3) / up_number * up_mean_field + up_step / (2 * (2 * π) ^ 3) / up_number * up_correlation
  exact le_of_eq (by ring)

-- Left out here: 7 repetitive declarations (Checks, isLowerBound, spinUp, …, lowerBound_of_facts).
end Jellium.Cells
end Jellium.Upper.Cells.Main
open Jellium

/-- The upper bound, from its assertions in numerics.py. -/
theorem upperBound_of_facts (facts : Facts) :
    ¬IsLowerBound edge spinUp Numerics.upper_bound := by
  exact Cells.Checks.not_isLowerBound (by assertions) cellVolume_edge

theorem main : Facts → Claim (-0.16357156) ∧ ¬Claim (-0.0536373) :=
  fun facts => ⟨lowerBound_of_facts facts, upperBound_of_facts facts⟩
```
